# Energy of the ion SiNH₄⁺ (SMILES [NH2+]=[SiH2]): bounds proved in Lean

## Problem

I want rigorous lower and upper bounds on the ground-state energy of the ion SiNH₄⁺ (SMILES [NH2+]=[SiH2]), in hartree. It has 24 electrons, whose total spin is free. The Hamiltonian is the nonrelativistic Coulomb one, with fixed point nuclei, and the energy includes their repulsion. The Lean file below gives their positions in bohr.

## Result

The exact value is between -349.1199 and -345.9043. The bounds differ by 0.92% of the size of the lower one.

## The claim in Lean 4

```lean
import Mathlib

open MeasureTheory

abbrev Space := EuclideanSpace ℝ (Fin 3)

/-- `N` quantum particles: their masses, their potential energy, and a condition on their wave function. -/
structure Particles (N : ℕ) where
  mass : Fin N → ℝ
  potential : (Fin N → Space) → ℝ
  Allowed : ((Fin N → Space) → ℝ) → Prop

def Particles.IsState {N : ℕ} (S : Particles N) (ψ : (Fin N → Space) → ℝ) : Prop :=
  ContDiff ℝ (⊤ : ℕ∞) ψ ∧ HasCompactSupport ψ ∧ S.Allowed ψ ∧ ∫ x, ψ x ^ 2 = 1

noncomputable def kinetic {N : ℕ} (mass : Fin N → ℝ) (ψ : (Fin N → Space) → ℝ)
    (x : Fin N → Space) : ℝ :=
  ∑ i, ∑ k, fderiv ℝ ψ x (Pi.single i (EuclideanSpace.single k 1)) ^ 2 / (2 * mass i)

noncomputable def Particles.energy {N : ℕ} (S : Particles N) (ψ : (Fin N → Space) → ℝ) : ℝ :=
  ∫ x, (kinetic S.mass ψ x + S.potential x * ψ x ^ 2)

noncomputable def Particles.groundEnergy {N : ℕ} (S : Particles N) : ℝ :=
  sInf (S.energy '' {ψ | S.IsState ψ})

/-- The Pauli principle for electrons, of which the first `up` have spin up and the rest spin down. -/
def Pauli {N : ℕ} (up : ℕ) (ψ : (Fin N → Space) → ℝ) : Prop :=
  ∀ i j : Fin N, i ≠ j → (i.val < up ↔ j.val < up) → ∀ x, ψ (x ∘ Equiv.swap i j) = -ψ x

/-- The Coulomb energy of electrons at `x`, among nuclei given as (charge, position). -/
noncomputable def coulomb {N : ℕ} (nuclei : List (ℝ × Space)) (x : Fin N → Space) : ℝ :=
  ∑ i, ((∑ j ∈ Finset.Iio i, 1 / ‖x i - x j‖) - (nuclei.map fun n => n.1 / ‖x i - n.2‖).sum)

/-- The Coulomb repulsion of the nuclei, with each pair counted once. -/
noncomputable def nuclearRepulsion : List (ℝ × Space) → ℝ
  | [] => 0
  | n :: rest => (rest.map fun m => n.1 * m.1 / ‖n.2 - m.2‖).sum + nuclearRepulsion rest

/-- `N` electrons, `up` of them with spin up, among fixed nuclei. -/
noncomputable def molecule (N up : ℕ) (nuclei : List (ℝ × Space)) : Particles N where
  mass _ := 1
  potential x := coulomb nuclei x + nuclearRepulsion nuclei
  Allowed := Pauli up

/-- The same particles, with a further condition on their wave function. -/
def Particles.restrict {N : ℕ} (S : Particles N) (P : ((Fin N → Space) → ℝ) → Prop) : Particles N :=
  { S with Allowed := fun ψ => S.Allowed ψ ∧ P ψ }

/-- The same particles, with `V` added to their potential energy. -/
def Particles.perturb {N : ℕ} (S : Particles N) (V : (Fin N → Space) → ℝ) : Particles N :=
  { S with potential := fun x => S.potential x + V x }

/-- The energy levels, by the min-max principle. They are counted from 0, with multiplicity. -/
noncomputable def Particles.level {N : ℕ} (S : Particles N) (k : ℕ) : ℝ :=
  sInf {E | ∃ ψ : Fin (k + 1) → (Fin N → Space) → ℝ, ∀ c : Fin (k + 1) → ℝ, ∑ a, c a ^ 2 = 1 →
    S.IsState (∑ a, c a • ψ a) ∧ S.energy (∑ a, c a • ψ a) ≤ E}

noncomputable def mean {N : ℕ} (f ψ : (Fin N → Space) → ℝ) : ℝ :=
  ∫ x, f x * ψ x ^ 2

/-- The value of `A` in the ground state, or its least value if there are several: the lower limit of
`A ψ` as the energy of `ψ` tends to the lowest. -/
noncomputable def Particles.groundValue {N : ℕ} (S : Particles N) (A : ((Fin N → Space) → ℝ) → ℝ) : ℝ :=
  sSup {a | ∃ ε > 0, ∀ ψ, S.IsState ψ → S.energy ψ ≤ S.groundEnergy + ε → a ≤ A ψ}

noncomputable def nuclei : List (ℝ × Space) :=
  [(7, !₂[0, 0, -2.03]), (14, !₂[0, 0, 1.124]), (1, !₂[-1.579, 0, -3.126]),
   (1, !₂[1.579, 0, -3.126]), (1, !₂[-2.441, 0, 2.361]), (1, !₂[2.441, 0, 2.361])]

noncomputable def quantity : ℝ :=
  (molecule 24 12 nuclei).groundEnergy

def Claim (bound : ℝ) : Prop :=
  bound ≤ quantity
```

## Numerical facts

These assertions were checked in ball arithmetic. The proof assumes them, as the proposition `Facts` about exact real numbers, with their definitions in the namespace `Numerics`. A body of `...` stands for an array in the certificate.

```python
# Left out here: 60 repetitive lines, which define qm_gauss_derivative, qm_gauss_coefficient, qm_boys_down, qm_hermite_coulomb, qm_cell, qm_below_gaussian, qm_below_shell, qm_below_soft, qm_below_power, qm_below_poles, qm_oscillator, xr.

def par(h: Nat, g: Nat) -> Nat:
    return (h * g + (h // 2) * (g // 2) + (h // 4) * (g // 4)) % 2
@table(8, 8)
def chi(h: Nat, g: Nat) -> Real:
    return real(1) if par(h, g) == 0 else -1
def dl(i: Nat, j: Nat) -> Real:
    return real(1) if i == j else real(0)

def nT() -> Nat: ...
def dga(i: Nat) -> Real: ...
def dgz(i: Nat, k: Nat) -> Real: ...
def own(i: Nat) -> Nat: ...
def nuZ(a: Nat) -> Real:
    return real(7) if a == 0 else real(14) if a == 1 else real(1)
def nuX(a: Nat, k: Nat) -> Real:
    return (real(0) if a < 2 else -1.579 if a == 2 else 1.579 if a == 3 else -2.441 if a == 4 else 2.441) if k == 0 else real(0) if k == 1 else (-2.03 if a == 0 else 1.124 if a == 1 else -3.126 if a < 4 else 2.361)
eNuc = sum(nuZ(a) * nuZ(b) / sqrt(sum((nuX(a, k) - nuX(b, k)) ** 2 for k in range(3))) for a in range(6) for b in range(a))
@table(nT())
def ga(i: Nat) -> Real:
    return max(dga(i), 1 / 1099511627776)
@table(nT(), 3)
def gz(i: Nat, k: Nat) -> Real:
    return nuX(own(i), k) if own(i) < 6 else dgz(i, k)
def n3(x: Real, y: Real, z: Real) -> Real:
    return x * x + y * y + z * z
def gd(i: Nat, j: Nat, g: Nat) -> Real:
    return n3(gz(i, 0) - chi(1, g) * gz(j, 0), gz(i, 1) - chi(2, g) * gz(j, 1), gz(i, 2) - gz(j, 2))
def kov(s: Real, d: Real) -> Real:
    return exp(-(d / s)) / sqrt(pi * s) ** 3
def kki(s: Real, d: Real) -> Real:
    return kov(s, d) * (3 - 2 * d / s) / s
def kco(s: Real, d: Real) -> Real:
    x = d / s
    return erf(sqrt(x)) / sqrt(d) if 0.00000000000013579 < x else 2 / sqrt(pi * s) * boys(0, x)
@table(nT(), 5)
def cl1(i: Nat, k: Nat) -> Real:
    return sqrt(pi * (1 / ga(i))) ** 3 if k == 0 else 1 / ga(i) if k == 1 else gz(i, k - 2)
def cl2(i: Nat, j: Nat, g: Nat, k: Nat) -> Real:
    s = 1 / (ga(i) + ga(j))
    return sqrt(pi * s) ** 3 * exp(-(ga(i) * ga(j) * s * gd(i, j, g))) if k == 0 else s if k == 1 else s * (ga(i) * gz(i, k - 2) + ga(j) * chi((k - 1) % 3, g) * gz(j, k - 2))
def eqg(r: Nat, g: Nat, s: Nat, e: Nat) -> Nat:
    return 1 if r == s and g < 4 and e < 4 and (par(1, g) == par(1, e) or gz(r, 0) == 0) and (par(2, g) == par(2, e) or gz(r, 1) == 0) else 0
def nR() -> Nat: ...
def nRt() -> Nat: ...
def nP() -> Nat: ...
def nPt() -> Nat: ...
def nW() -> Nat: ...
def nWt() -> Nat: ...
def cpr(p: Nat) -> Nat: ...
def cpg(p: Nat) -> Nat: ...
def cix(r: Nat, g: Nat) -> Nat: ...
def rwA(w: Nat) -> Nat: ...
def rwb(w: Nat) -> Nat: ...
def rwg(w: Nat) -> Nat: ...
def cnw(p: Nat, q: Nat) -> Nat: ...
def cne(p: Nat, q: Nat) -> Nat: ...
def cns(p: Nat, q: Nat) -> Nat: ...
assert nR() <= nRt() and nP() <= nPt()
assert all(eqg(r, g, cpr(cix(r, g)), cpg(cix(r, g))) == 1 and cix(r, g) < nPt() and (nR() <= r or cix(r, g) < nP()) for r in range(nRt()) for g in range(4))
def cnok(p: Nat, q: Nat, w: Nat, e: Nat) -> Nat:
    return 1 if e < 4 and rwg(w) < 4 and eqg(cpr(p), cpg(p), rwA(w), e) == 1 and eqg(cpr(q), cpg(q), rwb(w), xr(e, rwg(w))) == 1 else 0
assert all((cnok(p, q, cnw(p, q), cne(p, q)) if cns(p, q) == 0 else cnok(q, p, cnw(p, q), cne(p, q))) == 1 for p in range(nPt()) for q in range(nPt()))
def tri(p: Nat, q: Nat) -> Nat: ...
def trp(t: Nat) -> Nat: ...
def trq(t: Nat) -> Nat: ...
assert all((trp(tri(p, q)) == p and trq(tri(p, q)) == q) or (trp(tri(p, q)) == q and trq(tri(p, q)) == p) for p in range(nP()) for q in range(nP()))
def sah(s: Nat) -> Nat: ...
def sar(s: Nat) -> Nat: ...
def sao(h: Nat) -> Nat: ...
def san(h: Nat) -> Nat: ...
assert all(sar(s) < nR() for s in range(nP()))
assert all(sao(h) + j < nP() and sah(sao(h) + j) == h for h in range(4) for j in range(san(h)))
@table(nW(), 5)
def rwc(w: Nat, k: Nat) -> Real:
    return cl2(rwA(w), rwb(w), rwg(w), k)
@table(4, nR(), nR())
def saS(h: Nat, r: Nat, s: Nat) -> Real:
    return 4 * sum(chi(h, g) * (cl1(r, 0) * cl1(s, 0) * kov(cl1(r, 1) + cl1(s, 1), gd(r, s, g))) for g in range(4))

def nF() -> Nat: ...
def nD() -> Nat: ...
def nO() -> Nat: ...
def nK() -> Nat: ...
def nMo() -> Nat: ...
def nPk() -> Nat: ...
def moi(i: Nat) -> Nat: ...
def mos(i: Nat) -> Nat: ...
def nuN(i: Nat) -> Nat: ...
def nui(i: Nat, j: Nat) -> Nat: ...
def nRad() -> Nat: ...
def nRp() -> Nat: ...
def gn(i: Nat) -> Nat: ...
def dKa(i: Nat) -> Real: ...
def Kco(i: Nat) -> Real: ...
def dPb(i: Nat) -> Real: ...
def Pco(i: Nat) -> Real: ...
def vee() -> Real: ...
def moc(i: Nat) -> Real: ...
def nuc(i: Nat, j: Nat) -> Real: ...
def nuK(i: Nat) -> Real: ...
def nuD(i: Nat) -> Real: ...
def kap() -> Real: ...
def thet() -> Real: ...
def poc(i: Nat) -> Real: ...
def rad(i: Nat) -> Real: ...
def radp(i: Nat) -> Real: ...
def gx(i: Nat, j: Nat) -> Real: ...
@table(nK())
def Ka(s: Nat) -> Real:
    return abs(dKa(s))
@table(nPk())
def Pb(s: Nat) -> Real:
    return abs(dPb(s))
def nuW(a: Nat) -> Real:
    return 7 / 4 if a == 0 else 7 / 2 if a == 1 else 1 / 2 if a % 2 == 1 else real(0)
def nuP(a: Nat, r: Real, s: Real, k: Nat) -> Real:
    return qm_below_poles(nuD(a), -nuW(a), 6, r, s, k) + sum(qm_below_gaussian(nuc(a, j), ga(nF() + nui(a, j)), 6, r, s, k) for j in range(nuN(a)))
assert 0 < nRad() and rad(0) == 0 and rad(nRad()) == 0
assert all(0 < nuD(a) and all(nui(a, j) < nO() and own(nF() + nui(a, j)) == a for j in range(nuN(a))) and all(-nuK(a) <= nuP(a, rad(i), rad(i + 1), 0) + sum(min(0, nuP(a, rad(i), rad(i + 1), k + 1)) for k in range(6)) for i in range(nRad())) for a in range(6))
@table(nRp(), 6)
def ppA(i: Nat, k: Nat) -> Real:
    return sum(qm_below_gaussian(Pco(j), Pb(j), 5, radp(i), radp(i + 1), k) for j in range(nPk())) + (dPb(nPk()) if k == 0 else 0)
@table(nRp(), 6)
def ppB(i: Nat, k: Nat) -> Real:
    return qm_below_poles(0, 1, 5, radp(i), radp(i + 1), k) + sum(qm_below_gaussian(-Kco(j), Ka(j), 5, radp(i), radp(i + 1), k) for j in range(nK())) + (vee() if k == 0 else 0)
def ppa(i: Nat) -> Real:
    return ppA(i, 0) + sum(min(0, ppA(i, k + 2)) for k in range(4))
def ppb(i: Nat) -> Real:
    return ppB(i, 0) + sum(min(0, ppB(i, k + 2)) for k in range(4))
assert 0 < nRp() and radp(0) == 0 and radp(nRp()) == 0
assert all(0 <= radp(i) and 0 < ppa(i) and 0 < ppa(i) + ppA(i, 1) and 1 <= ppa(i) * ppb(i) and 1 <= (ppa(i) + ppA(i, 1)) * (ppb(i) + ppB(i, 1)) for i in range(nRp()))
assert all(0 < Kco(s) for s in range(nK())) and all(mos(k) < nK() and moi(k) < nO() and ga(nF() + moi(k)) == Ka(mos(k)) for k in range(nMo()))
@table(nMo(), nMo(), 4)
def mok(k: Nat, l: Nat, g: Nat) -> Real:
    return dl(mos(k), mos(l)) * exp(-Ka(mos(k)) * gd(nF() + moi(k), nF() + moi(l), g)) / Kco(mos(k))
@table(nO())
def vco(m: Nat) -> Real:
    return sum(dl(moi(k), m) * moc(k) for k in range(nMo())) - sum(dl(nui(a, j), m) * nuc(a, j) for a in range(6) for j in range(nuN(a)))
tau = 1 - 32 * sum(nuD(a) for a in range(6))
kap0 = kap() + 4 * sum(nuK(a) for a in range(6))
def gLo(a: Real, c: Real, x: Real, y: Real) -> Real:
    return exp(-a * (x - c) ** 2) * max(0, 1 - (a * (x - c) ** 2 - a * (y - c) ** 2) ** 2 / 4)
def gHi(a: Real, c: Real, x: Real, y: Real) -> Real:
    return exp(-a * (x - c) ** 2) * exp(a * (x - y) ** 2 / 4) if a * (x - y) ** 2 < 1.2345 else exp(-a * max(0, max(min(x, y) - c, c - max(x, y))) ** 2)
def nLo(k: Nat, a: Real, c: Real, i: Nat) -> Real:
    return real(0) if i == 0 or gn(k) <= i else min(gLo(a, c, gx(k, i), gx(k, i - 1)), gLo(a, c, gx(k, i), gx(k, i + 1)))
def nLo0(k: Nat, a: Real, c: Real, i: Nat) -> Real:
    return gLo(a, c, gx(k, 0), gx(k, 1)) if i == 0 and k < 2 else nLo(k, a, c, i)
def nHi(k: Nat, a: Real, c: Real, i: Nat) -> Real:
    return max(exp(-a * (gx(k, i) - c) ** 2), max(gHi(a, c, gx(k, i), gx(k, i - 1)), gHi(a, c, gx(k, i), gx(k, i + 1))))
@table(3, gn(2) + 1, nO())
def tLo(k: Nat, i: Nat, m: Nat) -> Real:
    return nLo0(k, ga(nF() + m), gz(nF() + m, k), i) + (nLo0(k, ga(nF() + m), -gz(nF() + m, k), i) if k < 2 else 0)
@table(3, gn(2) + 1, nO())
def tHi(k: Nat, i: Nat, m: Nat) -> Real:
    return nHi(k, ga(nF() + m), gz(nF() + m, k), i) + (nHi(k, ga(nF() + m), -gz(nF() + m, k), i) if k < 2 else 0)
@table(2, nO())
def omc(w: Nat, m: Nat) -> Real:
    return vco(m) + (poc(m) if m < nD() else 0) if w == 0 else -(poc(m) / ga(nF() + m) if m < nD() else 0)
def omk(w: Nat) -> Real:
    return kap() if w == 0 else tau - thet()
@table(2, nO())
def omp(w: Nat, m: Nat) -> Nat:
    return 1 if 0 <= omc(w, m) else 0
@table(2, 3, gn(2) + 1, nO())
def tNd(w: Nat, k: Nat, i: Nat, m: Nat) -> Real:
    return tLo(k, i, m) if omp(w, m) == 1 else tHi(k, i, m)
def omBad(w: Nat, i: Nat, j: Nat) -> Nat:
    @table(nO())
    def c(m: Nat) -> Real:
        return omc(w, m) * tNd(w, 0, i, m) * tNd(w, 1, j, m)
    @table(nO())
    def u(m: Nat) -> Nat:
        return 0 if abs(c(m)) < 0.000001 else 1
    b = omk(w) + sum(-(abs(c(m)) * 4) if u(m) == 0 else 0 for m in range(nO()))
    n = sum(u(m) for m in range(nO()))
    @table(nO())
    def r(m: Nat) -> Nat:
        return sum(u(k) for k in range(m))
    @table(n)
    def x(k: Nat) -> Nat:
        return sum(m if u(m) == 1 and r(m) == k else 0 for m in range(nO()))
    return sum(0 if sum(1 if x(k) == m else 0 for k in range(n)) == u(m) else 1 for m in range(nO())) + sum(0 if x(k) < nO() else 1 for k in range(n)) + sum(0 if 0 <= b + sum(c(x(k)) * tNd(w, 2, l, x(k)) for k in range(n)) else 1 for l in range(gn(2) + 1))
assert all(0 < gn(k) and (k == 2 or gx(k, 0) == 0) and all((gx(k, 0) <= gz(nF() + m, k) and gz(nF() + m, k) <= gx(k, gn(k))) for m in range(nO())) for k in range(3))
assert all(omBad(w, i, j) == 0 for w in range(2) for i in range(gn(0) + 1) for j in range(gn(1) + 1)) and all(abs(tNd(w, 2, l, m)) <= 4 for w in range(2) for l in range(gn(2) + 1) for m in range(nO()))
assert nD() <= nO() and 0 < thet() and all(0 < poc(m) for m in range(nD()))

def kp1(j: Nat, s: Real, d: Real) -> Real:
    t = 1 + Pb(j) * s
    return Pco(j) * exp(Pb(j) * d / t) / (t * sqrt(t))
def kpp(s: Real, d: Real) -> Real:
    e = -d
    return sum(kp1(j, s, e) for j in range(nPk())) + dPb(nPk())
def lM() -> Nat: ...
def lird(a: Nat) -> Nat: ...
def lok(a: Nat) -> Nat: ...
def lmo(h: Nat) -> Nat: ...
def lC(h: Nat, i: Nat, p: Nat) -> Real: ...
def lir(a: Nat) -> Nat:
    return lird(a) % 4
@table(4, lmo(0), lmo(0))
def lW(h: Nat, i: Nat, j: Nat) -> Real:
    return sum(lC(h, j, p) * sum(saS(h, sar(sao(h) + p), sar(sao(h) + q)) * lC(h, i, q) for q in range(san(h))) for p in range(san(h))) - sum(lW(h, k, j) * lW(h, k, i) / lW(h, k, k) for k in range(i)) if i < lmo(h) and j < lmo(h) else 1
@table(4, lmo(0), nR())
def lV(h: Nat, i: Nat, p: Nat) -> Real:
    return (lC(h, i, p) - sum(lW(h, k, i) / sqrt(lW(h, k, k)) * lV(h, k, p) for k in range(i))) / sqrt(lW(h, i, i))
@table(lM(), nR())
def lU(a: Nat, j: Nat) -> Real:
    return lV(lir(a), lok(a), j)
assert lM() <= nP() and 12 <= lM()
assert all(0 < lW(h, i, i) for h in range(4) for i in range(lmo(h)))
assert all(lok(a) < lmo(lir(a)) and all(a == b or lir(a) != lir(b) or lok(a) != lok(b) for b in range(lM())) for a in range(lM()))
@table(nW(), nP() * (nP() + 1) // 2)
def lE0(w: Nat, t: Nat) -> Real:
    v = cnw(trp(t), trq(t))
    g = cne(trp(t), trq(t))
    return (rwc(w, 0) * rwc(v, 0) * kpp(rwc(w, 1) + rwc(v, 1), n3(rwc(w, 2) - chi(1, g) * rwc(v, 2), rwc(w, 3) - chi(2, g) * rwc(v, 3), rwc(w, 4) - rwc(v, 4))))
@table(nW(), nP() * (nP() + 1) // 2)
def lE1(w: Nat, t: Nat) -> Real:
    return sum(chi(sah(trp(t)), g) * sum(chi(sah(trq(t)), e) * lE0(w, tri(cix(sar(trp(t)), g), cix(sar(trq(t)), e))) for e in range(4)) for g in range(4))
@table(nW(), lM(), nP())
def lH1(w: Nat, b: Nat, s: Nat) -> Real:
    o = sao(lir(b))
    return sum(lU(b, j) * lE1(w, tri(s, o + j)) for j in range(san(lir(b))))
@table(lM() * (lM() + 1) // 2, nW())
def lH2(t: Nat, w: Nat) -> Real:
    a = trp(t)
    b = trq(t)
    o = sao(lir(a))
    return sum(lU(a, j) * lH1(w, b, o + j) for j in range(san(lir(a))))
@table(lM() * (lM() + 1) // 2, nR(), nP())
def lJ1(t: Nat, r: Nat, s: Nat) -> Real:
    h = xr(lir(trp(t)), lir(trq(t)))
    return sum(chi(sah(s), g) * (chi(h, cne(cix(r, 0), cix(sar(s), g))) * lH2(t, cnw(cix(r, 0), cix(sar(s), g)))) for g in range(4))
@table(lM() * (lM() + 1) // 2, lM(), nR())
def lJ2(t: Nat, b: Nat, r: Nat) -> Real:
    o = sao(lir(b))
    return sum(lU(b, j) * lJ1(t, r, o + j) for j in range(san(lir(b))))
def lER(a: Nat, b: Nat, c: Nat, d: Nat) -> Real:
    o = sao(lir(c))
    t = tri(a, b)
    return 4 * sum(lU(c, j) * lJ2(t, d, sar(o + j)) for j in range(san(lir(c)))) if xr(lir(a), lir(b)) == xr(lir(c), lir(d)) else 0
def nL() -> Nat: ...
def nLr() -> Nat: ...
def tA(i: Nat) -> Nat: ...
def tB(i: Nat) -> Nat: ...
def dtG(i: Nat) -> Nat: ...
def rwt(i: Nat) -> Nat: ...
def bsz(i: Nat) -> Nat: ...
def bpa(i: Nat, j: Nat) -> Nat: ...
def bpb(i: Nat, j: Nat) -> Nat: ...
def bps(i: Nat, j: Nat) -> Nat: ...
def dYo(i: Nat) -> Nat: ...
def dtc(i: Nat, j: Nat, k: Nat) -> Real: ...
def tpr(i: Nat, j: Nat) -> Real: ...
def dGsc(i: Nat) -> Real: ...
def dGd(i: Nat, j: Nat) -> Real: ...
def dYs(i: Nat, j: Nat) -> Real: ...
def dYr(i: Nat, j: Nat, k: Nat) -> Real: ...
def dYnb(i: Nat, j: Nat) -> Nat: ...
def dYn(i: Nat) -> Nat:
    return 1 * dYnb(0, i) + 256 * dYnb(1, i) + 65536 * dYnb(2, i)
def dGamb(i: Nat, j: Nat) -> Nat: ...
def dGam(i: Nat) -> Nat:
    return 1 * dGamb(0, i) + 256 * dGamb(1, i) + 65536 * dGamb(2, i) + 16777216 * dGamb(3, i)
@table(nLr())
def tG(t: Nat) -> Nat:
    return dtG(t) % 4
@table(lM(), lM())
def hB(a: Nat, b: Nat) -> Nat:
    return xr(lir(a), lir(b)) + (4 if a < b else 0)
def eps(a: Nat, b: Nat) -> Real:
    return -1 if a < b else real(1)
@table(12, 12, nL())
def tc(a: Nat, b: Nat, t: Nat) -> Real:
    return dtc(a, b, t)
@table(nL(), 8)
def fr(t: Nat, e: Nat) -> Nat:
    return tA(t) if e < 4 else tB(t)
@table(nL(), 8)
def fg(t: Nat, e: Nat) -> Nat:
    return e % 4 if e < 4 else xr(e % 4, tG(t))
def fl(e: Nat) -> Nat:
    return (e + 4) % 8
assert all(tA(rwt(cnw(p, q))) == rwA(cnw(p, q)) and tB(rwt(cnw(p, q))) == rwb(cnw(p, q)) and tG(rwt(cnw(p, q))) == rwg(cnw(p, q)) for p in range(nP()) for q in range(nP()))
assert all(hB(a, b) < 8 and bps(a, b) < bsz(hB(a, b)) and bpa(hB(a, b), bps(a, b)) == a and bpb(hB(a, b), bps(a, b)) == b for a in range(lM()) for b in range(lM())) and all(bpa(h, i) < lM() and bpb(h, i) < lM() and hB(bpa(h, i), bpb(h, i)) == h and bps(bpa(h, i), bpb(h, i)) == i for h in range(8) for i in range(bsz(h)))
@table(lM(), nP())
def ocf(a: Nat, p: Nat) -> Real:
    return sum(sum(dl(cix(sar(sao(lir(a)) + j), g), p) * (lU(a, j) * chi(sah(sao(lir(a)) + j), g)) for g in range(4)) for j in range(san(lir(a))))
@table(nF(), nF(), 4, 5)
def pcl(i: Nat, j: Nat, g: Nat, k: Nat) -> Real:
    return cl2(i, j, g, k)
def KR0(t: Nat, u: Nat, e: Nat) -> Real:
    a = fr(u, e)
    b = fr(u, fl(e))
    g = fg(u, e)
    h = xr(tG(t), fg(u, fl(e)))
    i = tA(t)
    j = tB(t)
    return (pcl(i, a, g, 0) * pcl(j, b, h, 0) * kpp(pcl(i, a, g, 1) + pcl(j, b, h, 1), n3(pcl(i, a, g, 2) - chi(1, tG(t)) * pcl(j, b, h, 2), pcl(i, a, g, 3) - chi(2, tG(t)) * pcl(j, b, h, 3), pcl(i, a, g, 4) - pcl(j, b, h, 4))))
@table(nLr(), nL(), 8)
def KR(t: Nat, u: Nat, e: Nat) -> Real:
    return 0 if t < u else KR0(t, u, e)
@table(nLr(), 8, nL())
def KH(t: Nat, h: Nat, u: Nat) -> Real:
    return sum(chi(h, e) * (KR(u, t, e) if t < u else KR(t, u, e)) for e in range(8))
@table(nLr(), 12, 12)
def PGt(t: Nat, a: Nat, b: Nat) -> Real:
    h = hB(a, b)
    return sum(tc(a, b, u) * KH(t, h, u) for u in range(nL()))
@table(12, 12, lM(), nP())
def PG1(a: Nat, b: Nat, d: Nat, p: Nat) -> Real:
    return sum(ocf(d, q) * (chi(hB(a, b), cne(p, q) + (0 if cns(p, q) == 0 else 4)) * PGt(rwt(cnw(p, q)), a, b)) for q in range(nP()))
@table(12, 12, bsz(0))
def PGe(a: Nat, b: Nat, i: Nat) -> Real:
    return 2 * sum(ocf(bpa(hB(a, b), i), p) * PG1(a, b, bpb(hB(a, b), i), p) for p in range(nP()))
@table(8, bsz(0), bsz(0))
def PB(h: Nat, i: Nat, j: Nat) -> Real:
    return 2 * (lER(bpa(h, i), bpa(h, j), bpb(h, i), bpb(h, j)) + eps(bpa(h, i), bpb(h, i)) * lER(bpb(h, i), bpa(h, j), bpa(h, i), bpb(h, j)))
def tix(i: Nat, j: Nat) -> Nat:
    return max(i, j) * (max(i, j) + 1) // 2 + min(i, j)
def zig(n: Nat) -> Real:
    return real(n // 2) if n % 2 == 0 else -real(n // 2 + 1)
@table(lM(), lM(), bsz(0))
def Ym(a: Nat, b: Nat, j: Nat) -> Real:
    return dYr(a, b, j) if a < 12 and b < 12 else zig(dYn(dYo(hB(a, b)) + tix(bps(a, b), j))) * dYs(hB(a, b), j) * dYs(hB(a, b), bps(a, b)) if j < bsz(hB(a, b)) else 0
@table(lM(), lM(), bsz(0))
def PY(a: Nat, b: Nat, i: Nat) -> Real:
    h = hB(a, b)
    return sum(Ym(a, b, j) * PB(h, i, j) for j in range(bsz(h))) + (PGe(a, b, i) if a < 12 and b < 12 else 0) if i < bsz(h) else 0
def PF(a: Nat, b: Nat, c: Nat, d: Nat) -> Real:
    return sum(Ym(c, d, i) * PY(a, b, i) for i in range(bsz(hB(c, d)))) + (sum(Ym(a, b, j) * PGe(c, d, j) for j in range(bsz(hB(a, b)))) + (8 * sum(tc(a, b, t) * PGt(t, c, d) for t in range(nL())) if a < 12 and b < 12 else 0) if c < 12 and d < 12 else 0)
@table(12, 12, lM(), nL())
def Sin1(a: Nat, b: Nat, c: Nat, t: Nat) -> Real:
    return tc(a, b, t) * tpr(tA(t), c)
@table(lM(), nL())
def Sin2(d: Nat, t: Nat) -> Real:
    return tpr(tB(t), d) * chi(lir(d), tG(t))
@table(lM(), lM(), lM(), lM())
def W1(a: Nat, b: Nat, c: Nat, d: Nat) -> Real:
    return (4 * Ym(a, b, bps(c, d)) - 2 * PF(a, b, c, d) if hB(c, d) == hB(a, b) else 0) + (16 * sum(Sin1(a, b, c, t) * Sin2(d, t) for t in range(nL())) if (a < 12 and b < 12) and hB(c, d) % 4 == hB(a, b) % 4 else 0)
@table(nF(), lM())
def gso(r: Nat, a: Nat) -> Real:
    return sum(ocf(a, p) * (cl1(r, 0) * cl1(cpr(p), 0) * kov(cl1(r, 1) + cl1(cpr(p), 1), n3(cl1(r, 2) - chi(1, cpg(p)) * cl1(cpr(p), 2), cl1(r, 3) - chi(2, cpg(p)) * cl1(cpr(p), 3), cl1(r, 4) - cl1(cpr(p), 4)))) for p in range(nP()))
@table(nF(), lM())
def yso(r: Nat, a: Nat) -> Real:
    return (gso(r, a) + tpr(r, a)) / 2
@table(nF(), nF(), 4)
def YY(r: Nat, s: Nat, g: Nat) -> Real:
    return (cl1(r, 0) * cl1(s, 0) * kov(cl1(r, 1) + cl1(s, 1), n3(cl1(r, 2) - chi(1, g) * cl1(s, 2), cl1(r, 3) - chi(2, g) * cl1(s, 3), cl1(r, 4) - cl1(s, 4)))) / 4 + sum(chi(lir(a), g) * (tpr(r, a) * gso(s, a) + 2 * (tpr(s, a) * yso(r, a))) for a in range(lM())) / 4
@table(4, nF(), nF())
def Gam(h: Nat, r: Nat, s: Nat) -> Real:
    return dGd(h, max(r, s)) if max(r, s) == min(r, s) else zig(dGam(h * tix(nF(), 0) + tix(r, s))) * dGsc(max(r, s)) * dGsc(min(r, s))
@table(nF(), nF(), 4)
def GM(r: Nat, s: Nat, g: Nat) -> Real:
    return sum(chi(h, g) * Gam(h, r, s) for h in range(4))
def rk(t: Nat, g: Nat, u: Nat, e: Nat) -> Real:
    return YY(fr(t, fl(g)), fr(u, fl(e)), xr(fg(t, fl(g)), fg(u, fl(e)))) * GM(fr(t, g), fr(u, e), xr(fg(t, g), fg(u, e)))
@table(nL(), nL(), 8)
def RR(t: Nat, u: Nat, e: Nat) -> Real:
    return rk(t, 0, u, e) + rk(t, 4, u, fl(e))
@table(nL(), 8, nL())
def RH(t: Nat, h: Nat, u: Nat) -> Real:
    return sum(chi(h, e) * RR(t, u, e) for e in range(8))
@table(nL(), 12, 12)
def RGt(t: Nat, a: Nat, b: Nat) -> Real:
    h = hB(a, b)
    return sum(tc(a, b, u) * RH(t, h, u) for u in range(nL()))
@table(12, 12, 12, 12)
def RG(a: Nat, b: Nat, c: Nat, d: Nat) -> Real:
    return 8 * sum(tc(a, b, t) * RGt(t, c, d) for t in range(nL())) if hB(a, b) == hB(c, d) else 0
def RS(a: Nat, b: Nat, c: Nat, d: Nat) -> Real:
    return (RG(a, b, c, d) + eps(b, a) * RG(b, a, c, d) + eps(d, c) * RG(a, b, d, c) + eps(b, a) * eps(d, c) * RG(b, a, d, c)) / 2
def tco(i: Nat, j: Nat, t: Nat) -> Real:
    return tc(i, j, t) + eps(j, i) * tc(j, i, t)
@table(12, nL())
def FkA(i: Nat, t: Nat) -> Real:
    return sum((2 * tco(i, j, t) - tco(j, i, t)) * chi(lir(j), tG(t)) * yso(tB(t), j) for j in range(12))
@table(12, nL())
def FkB(i: Nat, t: Nat) -> Real:
    return sum((2 * tco(j, i, t) - tco(i, j, t)) * chi(lir(i), tG(t)) * yso(tA(t), j) for j in range(12))
@table(12, nF())
def Fkr(i: Nat, r: Nat) -> Real:
    return sum(dl(tA(t), r) * FkA(i, t) for t in range(nL())) + sum(dl(tB(t), r) * FkB(i, t) for t in range(nL()))
assert all(tA(t) < nF() and tB(t) < nF() for t in range(nL()))

def nZ() -> Nat: ...
def qsz(i: Nat) -> Nat: ...
def qpa(i: Nat, j: Nat) -> Nat: ...
def qpb(i: Nat, j: Nat) -> Nat: ...
def qps(i: Nat, j: Nat) -> Nat: ...
def dGo(i: Nat) -> Nat: ...
def dza(i: Nat, j: Nat, k: Nat) -> Real: ...
def dGs(i: Nat, j: Nat) -> Real: ...
def dTs(i: Nat, j: Nat) -> Real: ...
def dQs(i: Nat, j: Nat) -> Real: ...
def dZC(i: Nat, j: Nat) -> Real: ...
def dZH(i: Nat, j: Nat) -> Real: ...
def dsh(i: Nat, j: Nat) -> Real: ...
def wtp(i: Nat, j: Nat) -> Real: ...
def wtq(i: Nat, j: Nat) -> Real: ...
def dGnb(i: Nat, j: Nat) -> Nat: ...
def dGn(i: Nat) -> Nat:
    return 1 * dGnb(0, i) + 256 * dGnb(1, i) + 65536 * dGnb(2, i)
def dTnb(i: Nat, j: Nat) -> Nat: ...
def dTn(i: Nat) -> Nat:
    return 1 * dTnb(0, i) + 256 * dTnb(1, i) + 65536 * dTnb(2, i)
def dQnb(i: Nat, j: Nat) -> Nat: ...
def dQn(i: Nat) -> Nat:
    return 1 * dQnb(0, i) + 256 * dQnb(1, i) + 65536 * dQnb(2, i)
@table(lM(), lM())
def hQ(a: Nat, b: Nat) -> Nat:
    return xr(lir(a), lir(b))
assert all(hQ(a, b) < 4 and qps(a, b) < qsz(hQ(a, b)) and qpa(hQ(a, b), qps(a, b)) == a and qpb(hQ(a, b), qps(a, b)) == b for a in range(lM()) for b in range(lM())) and all(qpa(h, i) < lM() and qpb(h, i) < lM() and hQ(qpa(h, i), qpb(h, i)) == h and qps(qpa(h, i), qpb(h, i)) == i for h in range(4) for i in range(qsz(h)))
@table(nZ(), lM(), lM())
def Za(k: Nat, a: Nat, b: Nat) -> Real:
    return dza(k, a, b) - dza(k, b, a) if k < nZ() else 0
@table(nZ(), lM(), lM())
def Zk(k: Nat, a: Nat, b: Nat) -> Real:
    return sum(Za(l, a, b) * (4 * sum(chi(hQ(a, b), g) * mok(k, l, g) for g in range(4))) for l in range(nZ()))
def ZL(a: Nat, b: Nat, c: Nat, d: Nat) -> Real:
    return sum(Za(k, a, b) * Zk(k, c, d) for k in range(nZ())) / 2 if hQ(a, b) == hQ(c, d) else 0
def ZG(a: Nat, b: Nat, c: Nat, d: Nat) -> Real:
    return zig(dGn(dGo(hQ(a, b)) + tix(qps(a, b), qps(c, d)))) * dGs(a, b) * dGs(c, d) if hQ(a, b) == hQ(c, d) else 0
def ZT(a: Nat, b: Nat, c: Nat, d: Nat) -> Real:
    return zig(dTn(dGo(hQ(a, b)) + tix(qps(a, b), qps(c, d)))) * dTs(a, b) * dTs(c, d) if hQ(a, b) == hQ(c, d) else 0
def ZQ0(a: Nat, b: Nat, c: Nat, d: Nat) -> Real:
    return zig(dQn(dYo(hB(a, b)) + tix(bps(a, b), bps(c, d)))) * dQs(a, b) * dQs(c, d)
def ZQ(a: Nat, b: Nat, c: Nat, d: Nat) -> Real:
    return ZQ0(max(a, b), min(a, b), max(c, d), min(c, d)) + (0 if a == b or c == d else eps(a, b) * eps(c, d) * ZQ0(min(a, b), max(a, b), min(c, d), max(c, d))) if hQ(a, b) == hQ(c, d) else 0
def ZR0(a: Nat, b: Nat, c: Nat, d: Nat) -> Real:
    return (W1(a, b, c, d) + eps(b, a) * W1(b, a, c, d)) / 2 - (RS(a, b, c, d) if a < 12 and b < 12 and c < 12 and d < 12 else 0) - (ZG(c, a, b, d) + ZL(c, a, b, d) - ZT(c, a, b, d) - 2 * ZT(d, a, b, c) + ZQ(a, b, c, d) + dl(b, d) * (dZH(a, c) - dZC(a, c)))
def ZR(a: Nat, b: Nat, c: Nat, d: Nat) -> Real:
    return ZR0(a, b, c, d) + ZR0(b, a, d, c)
assert all(hQ(a, b) == hQ(c, d) or ZG(a, b, c, d) == 0 for a in range(lM()) for b in range(lM()) for c in range(lM()) for d in range(lM())) and all(psd(qsz(h), lambda i, j: ZG(qpa(h, i), qpb(h, i), qpa(h, j), qpb(h, j))) for h in range(4))
assert all(hQ(a, b) == hQ(c, d) or ZT(a, b, c, d) == 0 for a in range(lM()) for b in range(lM()) for c in range(lM()) for d in range(lM())) and all(psd(qsz(h), lambda i, j: ZT(qpa(h, i), qpb(h, i), qpa(h, j), qpb(h, j))) for h in range(4))
assert all(hQ(a, b) == hQ(c, d) or ZQ(a, b, c, d) == 0 for a in range(lM()) for b in range(lM()) for c in range(lM()) for d in range(lM())) and all(psd(qsz(h), lambda i, j: ZQ(qpa(h, i), qpb(h, i), qpa(h, j), qpb(h, j))) for h in range(4))
assert all(hQ(a, b) == hQ(c, d) or ZR(a, b, c, d) == 0 for a in range(lM()) for b in range(lM()) for c in range(lM()) for d in range(lM())) and all(psd(qsz(h), lambda i, j: ZR(qpa(h, i), qpb(h, i), qpa(h, j), qpb(h, j))) for h in range(4))
assert psd(lM(), lambda i, j: dZC(i, j)) and psd(lM(), lambda i, j: dZH(i, j))
assert all(all(0 < wtp(i, j) and 0 < wtq(i, j) for j in range(12)) and sum(wtp(i, j) + wtq(i, j) for j in range(12)) <= 1 for i in range(12))
@table(12)
def hpen(j: Nat) -> Real:
    return sum((1 / wtp(i, j) + 1 / wtq(i, j)) * (2 * RS(i, j, i, j)) - 1 / wtq(i, j) * (2 * RS(i, j, j, i)) for i in range(12))
def HS(a: Nat, b: Nat) -> Real:
    return sum(ZG(r, a, r, b) + ZL(r, a, r, b) + 3 * ZT(r, a, r, b) + ZQ(r, a, b, r) + ZQ(a, r, r, b) - 2 * ZQ(r, a, r, b) - 2 * ZQ(a, r, b, r) for r in range(lM())) + 23 * (dZC(a, b) - dZH(a, b)) - 2 * dl(a, b) * sum(dZH(r, r) for r in range(lM())) - sum((ZG(a, b, c, d) + ZG(c, d, a, b)) * dsh(c, d) for c in range(lM()) for d in range(lM()))
@table(lM(), lM())
def HH(a: Nat, b: Nat) -> Real:
    return HS(a, b) - dl(a, b) * (hpen(a) if a < 12 else 0)
assert nZ() <= nMo() and all(lir(a) == lir(b) or HH(a, b) == 0 for a in range(lM()) for b in range(lM()))
cSos = sum(ZG(a, b, c, d) * dsh(a, b) * dsh(c, d) for a in range(lM()) for b in range(lM()) for c in range(lM()) for d in range(lM())) + sum(4 * ZQ(a, b, a, b) - 2 * ZQ(a, b, b, a) for a in range(lM()) for b in range(lM())) + 48 * sum(dZH(r, r) for r in range(lM()))
cHar = sum(moc(k) * moc(l) * (4 * sum(chi(0, g) * mok(k, l, g) for g in range(4))) for k in range(nMo()) for l in range(nMo()))
eLow = show(eNuc - 24 * kap0 - 276 * vee() - 12 * sum(Kco(s) for s in range(nK())) - cHar / 2 - cSos - 2 * sum(hpen(j) for j in range(12)))

def nV() -> Nat: ...
def vlm(i: Nat) -> Nat: ...
def vlg(i: Nat) -> Nat: ...
def vix(i: Nat, j: Nat) -> Nat: ...
def dXt(i: Nat, j: Nat, k: Nat) -> Real: ...
def dXy(i: Nat, j: Nat, k: Nat) -> Real: ...
nA = nF() + nD()
nB = nA + nZ() * nP()
nE = nRt() + nB
nS = nRt() + lM() + lM()
assert nRt() <= nF() and all(vco(m) == 0 or all(vix(m, g) < nV() and eqg(nF() + m, g, vlm(vix(m, g)), vlg(vix(m, g))) == 1 for g in range(4)) for m in range(nO()))
@table(nV())
def vlw(l: Nat) -> Real:
    return sum(sum(dl(vix(m, g), l) * vco(m) for g in range(4)) for m in range(nO()))
@table(nB, 5)
def bcl(j: Nat, k: Nat) -> Real:
    return cl1(j, k) if j < nA else cl2(nF() + moi((j - nA) // nP()), cpr((j - nA) % nP()), cpg((j - nA) % nP()), k)
@table(nRt(), nV(), 5)
def vcl(r: Nat, l: Nat, k: Nat) -> Real:
    return cl2(r, vlm(l), vlg(l), k)
@table(nB, nB, 4)
def CBB(i: Nat, j: Nat, g: Nat) -> Real:
    return 0 if i < j else (bcl(i, 0) * bcl(j, 0) * kco(bcl(i, 1) + bcl(j, 1), n3(bcl(i, 2) - chi(1, g) * bcl(j, 2), bcl(i, 3) - chi(2, g) * bcl(j, 3), bcl(i, 4) - bcl(j, 4))))
@table(nB, nPt())
def CBV(i: Nat, p: Nat) -> Real:
    r = cpr(p)
    g = cpg(p)
    return sum(vlw(l) * (bcl(i, 0) * vcl(r, l, 0) * kco(bcl(i, 1) + vcl(r, l, 1), n3(bcl(i, 2) - chi(1, g) * vcl(r, l, 2), bcl(i, 3) - chi(2, g) * vcl(r, l, 3), bcl(i, 4) - vcl(r, l, 4)))) for l in range(nV()))
@table(nWt())
def CVV(w: Nat) -> Real:
    r = rwA(w)
    s = rwb(w)
    g = rwg(w)
    return sum(vlw(k) * sum(vlw(l) * (vcl(r, k, 0) * vcl(s, l, 0) * kco(vcl(r, k, 1) + vcl(s, l, 1), n3(vcl(r, k, 2) - chi(1, g) * vcl(s, l, 2), vcl(r, k, 3) - chi(2, g) * vcl(s, l, 3), vcl(r, k, 4) - vcl(s, l, 4)))) for l in range(nV())) for k in range(nV()))
def Cbb(i: Nat, j: Nat, g: Nat) -> Real:
    return CBB(j, i, g) if i < j else CBB(i, j, g)
def Sbb(i: Nat, j: Nat, g: Nat) -> Real:
    return (bcl(i, 0) * bcl(j, 0) * kov(bcl(i, 1) + bcl(j, 1), n3(bcl(i, 2) - chi(1, g) * bcl(j, 2), bcl(i, 3) - chi(2, g) * bcl(j, 3), bcl(i, 4) - bcl(j, 4))))
cc1 = 1 - tau / thet()
cc2 = 1 / (2 * pi * thet())
@table(nRt(), nRt(), 4)
def Dtt(r: Nat, s: Nat, g: Nat) -> Real:
    return tau * cc1 * (cl1(r, 0) * cl1(s, 0) * kki(cl1(r, 1) + cl1(s, 1), n3(cl1(r, 2) - chi(1, g) * cl1(s, 2), cl1(r, 3) - chi(2, g) * cl1(s, 3), cl1(r, 4) - cl1(s, 4)))) + (2 * cc1 - 1) * (kap() * Sbb(r, s, g) + sum(vlw(l) * (vcl(r, l, 0) * cl1(s, 0) * kov(vcl(r, l, 1) + cl1(s, 1), n3(vcl(r, l, 2) - chi(1, g) * cl1(s, 2), vcl(r, l, 3) - chi(2, g) * cl1(s, 3), vcl(r, l, 4) - cl1(s, 4)))) for l in range(nV()))) - cc2 * (kap() * (kap() * Cbb(r, s, g) + CBV(r, cix(s, g)) + CBV(s, cix(r, g))) + CVV(cnw(cix(r, 0), cix(s, g))))
@table(nB, nRt(), 4)
def Dbt(i: Nat, s: Nat, g: Nat) -> Real:
    return cc1 * Sbb(i, s, g) - cc2 * (kap() * Cbb(i, s, g) + CBV(i, cix(s, g)))
def Dee(i: Nat, j: Nat, g: Nat) -> Real:
    return (Dtt(i, j, g) if j < nRt() else Dbt(j - nRt(), i, g)) if i < nRt() else Dbt(i - nRt(), j, g) if j < nRt() else -cc2 * Cbb(i - nRt(), j - nRt(), g)
@table(4, nE, nE)
def DB(h: Nat, i: Nat, j: Nat) -> Real:
    return sum(chi(h, g) * Dee(i, j, g) for g in range(4)) / 4
@table(lM(), nF())
def ubc(a: Nat, r: Nat) -> Real:
    return sum(dl(sar(sao(lir(a)) + j), r) * (4 * lU(a, j)) for j in range(san(lir(a))))
@table(lM(), lM())
def Hm(a: Nat, b: Nat) -> Real:
    return HH(a, b) / 2 + (4 * sum(Fkr(a, r) * tpr(r, b) for r in range(nF())) if a < 12 else 0) if lir(a) == lir(b) else 0
@table(lM(), nB)
def ebc(a: Nat, j: Nat) -> Real:
    return ((4 * Fkr(a, j) if a < 12 else 0) - sum(Hm(a, b) * ubc(b, j) for b in range(lM())) if j < nF() else 0) if j < nA else 2 * sum(Za((j - nA) // nP(), b, a) * ocf(b, (j - nA) % nP()) for b in range(lM()))
@table(4, nS)
def son(h: Nat, k: Nat) -> Nat:
    return 1 if k < nRt() or lir(k - nRt() if k < nRt() + lM() else k - (nRt() + lM())) == h else 0
@table(4, nS, nE)
def DS(h: Nat, k: Nat, j: Nat) -> Real:
    return 0 if son(h, k) == 0 else DB(h, j, k) if k < nRt() else sum(ubc(k - nRt(), i) * DB(h, j, nRt() + i) for i in range(nF())) if k < nRt() + lM() else sum(ebc(k - (nRt() + lM()), i) * DB(h, j, nRt() + i) for i in range(nB))
@table(4, nS, nS)
def DSS(h: Nat, j: Nat, k: Nat) -> Real:
    return 0 if son(h, k) == 0 else DS(h, j, k) if k < nRt() else sum(ubc(k - nRt(), i) * DS(h, j, nRt() + i) for i in range(nF())) if k < nRt() + lM() else sum(ebc(k - (nRt() + lM()), i) * DS(h, j, nRt() + i) for i in range(nB))
def DC(h: Nat, k: Nat, i: Nat) -> Real:
    return DS(h, k, nRt() + i) - (0 if i < nF() else sum(chi(h, g) * Sbb(i, k, g) for g in range(4)) / 4 if k < nRt() else 0)
@table(4, nA + lM(), nS)
def Xm(h: Nat, i: Nat, k: Nat) -> Real:
    return 0 if son(h, k) == 0 else dXt(h, i, k) if k < nRt() else dXy(h, i, k - nRt()) - (tpr(i, k - nRt()) if i < nF() else 0) if k < nRt() + lM() else dl(nA + (k - (nRt() + lM())), i)
@table(4, nA + lM(), nS)
def BX(h: Nat, j: Nat, k: Nat) -> Real:
    return 2 * (DC(h, k, j) if j < nA else 0) + sum(DSS(h, k, l) * Xm(h, j, l) for l in range(nS))
def icf(i: Nat) -> Real:
    return 0 if i < nF() else cl1(i, 0) / (4 * poc(i - nF()))
tiny = 1 / real(2) ** 100
def Qm(h: Nat, i: Nat, j: Nat) -> Real:
    return sum(0 if son(h, k) == 0 else Xm(h, i, k) * BX(h, j, k) for k in range(nS)) + ((DB(h, nRt() + i, nRt() + j) + dl(i, j) * icf(i) if j < nA else 0) if i < nA else 0) + ((Gam(h, i, j) if j < nF() else 0) if i < nF() else 0) - 2 * (0 if j < nA else dXy(h, i, j - nA)) - dl(i, j) * tiny
assert all(psd(nA + lM(), lambda i, j: Qm(h, i, j)) for h in range(4))

def uM() -> Nat: ...
def uird(a: Nat) -> Nat: ...
def uok(a: Nat) -> Nat: ...
def umo(h: Nat) -> Nat: ...
def uC(h: Nat, i: Nat, p: Nat) -> Real: ...
def uir(a: Nat) -> Nat:
    return uird(a) % 4
@table(4, umo(0), umo(0))
def uW(h: Nat, i: Nat, j: Nat) -> Real:
    return sum(uC(h, j, p) * sum(saS(h, sar(sao(h) + p), sar(sao(h) + q)) * uC(h, i, q) for q in range(san(h))) for p in range(san(h))) - sum(uW(h, k, j) * uW(h, k, i) / uW(h, k, k) for k in range(i)) if i < umo(h) and j < umo(h) else 1
@table(4, umo(0), nR())
def uV(h: Nat, i: Nat, p: Nat) -> Real:
    return (uC(h, i, p) - sum(uW(h, k, i) / sqrt(uW(h, k, k)) * uV(h, k, p) for k in range(i))) / sqrt(uW(h, i, i))
@table(uM(), nR())
def uU(a: Nat, j: Nat) -> Real:
    return uV(uir(a), uok(a), j)
assert uM() <= nP() and 12 <= uM()
assert all(0 < uW(h, i, i) for h in range(4) for i in range(umo(h)))
assert all(uok(a) < umo(uir(a)) and all(a == b or uir(a) != uir(b) or uok(a) != uok(b) for b in range(uM())) for a in range(uM()))
@table(nW(), nP() * (nP() + 1) // 2)
def uE0(w: Nat, t: Nat) -> Real:
    v = cnw(trp(t), trq(t))
    g = cne(trp(t), trq(t))
    return (rwc(w, 0) * rwc(v, 0) * kco(rwc(w, 1) + rwc(v, 1), n3(rwc(w, 2) - chi(1, g) * rwc(v, 2), rwc(w, 3) - chi(2, g) * rwc(v, 3), rwc(w, 4) - rwc(v, 4))))
@table(nW(), nP() * (nP() + 1) // 2)
def uE1(w: Nat, t: Nat) -> Real:
    return sum(chi(sah(trp(t)), g) * sum(chi(sah(trq(t)), e) * uE0(w, tri(cix(sar(trp(t)), g), cix(sar(trq(t)), e))) for e in range(4)) for g in range(4))
@table(nW(), uM(), nP())
def uH1(w: Nat, b: Nat, s: Nat) -> Real:
    o = sao(uir(b))
    return sum(uU(b, j) * uE1(w, tri(s, o + j)) for j in range(san(uir(b))))
@table(uM() * (uM() + 1) // 2, nW())
def uH2(t: Nat, w: Nat) -> Real:
    a = trp(t)
    b = trq(t)
    o = sao(uir(a))
    return sum(uU(a, j) * uH1(w, b, o + j) for j in range(san(uir(a))))
@table(uM() * (uM() + 1) // 2, nR(), nP())
def uJ1(t: Nat, r: Nat, s: Nat) -> Real:
    h = xr(uir(trp(t)), uir(trq(t)))
    return sum(chi(sah(s), g) * (chi(h, cne(cix(r, 0), cix(sar(s), g))) * uH2(t, cnw(cix(r, 0), cix(sar(s), g)))) for g in range(4))
@table(uM() * (uM() + 1) // 2, uM(), nR())
def uJ2(t: Nat, b: Nat, r: Nat) -> Real:
    o = sao(uir(b))
    return sum(uU(b, j) * uJ1(t, r, o + j) for j in range(san(uir(b))))
def uER(a: Nat, b: Nat, c: Nat, d: Nat) -> Real:
    o = sao(uir(c))
    t = tri(a, b)
    return 4 * sum(uU(c, j) * uJ2(t, d, sar(o + j)) for j in range(san(uir(c)))) if xr(uir(a), uir(b)) == xr(uir(c), uir(d)) else 0
def dU2(i: Nat, j: Nat, k: Nat, l: Nat) -> Real: ...
uN = 2 * uM()
uv = uN - 24
def uh0(r: Nat, g: Nat, s: Nat, e: Nat) -> Real:
    return (cl1(r, 0) * cl1(s, 0) * kki(cl1(r, 1) + cl1(s, 1), n3(cl1(r, 2) - chi(1, xr(g, e)) * cl1(s, 2), cl1(r, 3) - chi(2, xr(g, e)) * cl1(s, 3), cl1(r, 4) - cl1(s, 4)))) - sum(nuZ(a) * (cl2(r, s, xr(g, e), 0) * kco(cl2(r, s, xr(g, e), 1), n3(cl2(r, s, xr(g, e), 2) - chi(1, g) * nuX(a, 0), cl2(r, s, xr(g, e), 3) - chi(2, g) * nuX(a, 1), cl2(r, s, xr(g, e), 4) - nuX(a, 2)))) for a in range(6))
@table(nP(), nP())
def uh1(s: Nat, t: Nat) -> Real:
    return sum(chi(sah(s), g) * sum(chi(sah(t), e) * uh0(sar(s), g, sar(t), e) for e in range(4)) for g in range(4))
@table(uM(), uM())
def uh(a: Nat, b: Nat) -> Real:
    return sum(uU(a, i) * sum(uU(b, j) * uh1(sao(uir(a)) + i, sao(uir(b)) + j) for j in range(san(uir(b)))) for i in range(san(uir(a))))
@table(uN, uN)
def ux(p: Nat, q: Nat) -> Nat:
    return xr(uir(p // 2), uir(q // 2))
@table(uN, uN)
def uy(p: Nat, q: Nat) -> Nat:
    return ux(p, q) + 4 * (p % 2 + q % 2)
def uu(i: Nat, j: Nat, a: Nat, b: Nat) -> Real:
    return dU2(i // 2, j // 2, a // 2, b // 2) if a % 2 == i % 2 and b % 2 == j % 2 else 0
@table(uN, uN, 24, 24)
def ut(a: Nat, b: Nat, i: Nat, j: Nat) -> Real:
    return uu(i, j, a, b) - uu(j, i, a, b) - uu(i, j, b, a) + uu(j, i, b, a)
assert all(uy(a, b) == uy(i, j) or ut(a, b, i, j) == 0 for a in range(uN) for b in range(uN) for i in range(24) for j in range(24))
def uDv(a: Nat, b: Nat, c: Nat, d: Nat) -> Real:
    y = uy(a, b)
    return sum(sum(ut(a, b, i, j) * ut(c, d, i, j) if y == uy(i, j) else 0 for j in range(i)) for i in range(24))
@table(24, 24, 24, 24)
def uDo(i: Nat, j: Nat, k: Nat, l: Nat) -> Real:
    return sum(sum(ut(24 + a, 24 + b, i, j) * ut(24 + a, 24 + b, k, l) if uy(24 + a, 24 + b) == uy(i, j) else 0 for b in range(a)) for a in range(uv)) if uy(i, j) == uy(k, l) else 0
def uDm(a: Nat, i: Nat, b: Nat, j: Nat) -> Real:
    return sum(sum(ut(a, 24 + c, i, k) * ut(b, 24 + c, j, k) if uy(a, 24 + c) == uy(i, k) else 0 for k in range(24)) for c in range(uv))
@table(uN, uN)
def ugv(a: Nat, b: Nat) -> Real:
    return sum(uDv(a, 24 + c, b, 24 + c) for c in range(uv))
@table(24, 24)
def ugo(i: Nat, j: Nat) -> Real:
    return sum(uDo(i, k, j, k) for k in range(24))
unr = 1 + sum(ugo(i, i) for i in range(24)) / 2
def ug1(p: Nat, q: Nat) -> Real:
    return (dl(p, q) * unr - ugo(q, p) if q < 24 else 0) if p < 24 else 0 if q < 24 else ugv(p, q)
def uG0(p: Nat, r: Nat, q: Nat, s: Nat) -> Real:
    return ((dl(p, q) * ug1(r, s) - dl(p, s) * ug1(r, q) - dl(r, s) * ugo(q, p) + dl(r, q) * ugo(s, p) + uDo(q, s, p, r) if q < 24 else 0 if s < 24 else ut(q, s, p, r)) if p < 24 else (0 if q < 24 else dl(r, s) * ugv(p, q) - uDm(p, s, q, r) if s < 24 else 0) if r < 24 else ut(p, r, q, s) if q < 24 else 0 if s < 24 else uDv(p, r, q, s))
def uG1(p: Nat, r: Nat, q: Nat, s: Nat) -> Real:
    return -uG0(p, r, s, q) if q < s else uG0(p, r, q, s)
@table(uM(), uM(), uM(), uM())
def ueri(a: Nat, b: Nat, c: Nat, d: Nat) -> Real:
    return 0 if a < c else uER(a, b, c, d)
uE = eNuc * unr + sum((uh(p // 2, q // 2) if p % 2 == q % 2 else 0) * ug1(p, q) for p in range(uN) for q in range(uN)) + sum(ueri(p // 2, q // 2, r // 2, s // 2) * uG1(p, r, q, s) if (p % 2 == q % 2 and r % 2 == s % 2) and ux(p, q) == ux(r, s) else 0 for p in range(uN) for r in range(p) for q in range(uN) for s in range(uN))
assert 0 < unr
eUp = show(uE / unr)

assert -349.1199 <= eLow and eUp < -345.9043
```

The certificate's arrays, by value or by size: nT = 1483; dga: 1483; dgz: 1483 × 3; own: 1483; nR = 54; nRt = 67; nP = 126; nPt = 157; nW = 2446; nWt = 3781; cpr: 157; cpg: 157; cix: 67 × 4; rwA: 3781; rwb: 3781; rwg: 3781; cnw: 157 × 157; cne: 157 × 157; cns: 157 × 157; tri: 126 × 126; trp: 8001; trq: 8001; sah: 126; sar: 126; sao = [0, 54, 83, 111]; san = [54, 29, 28, 15]; nF = 532; nD = 830; nO = 951; nK = 20; nMo = 107; nPk = 9; moi: 107; mos: 107; moc: 107; nuN = [37, 41, 0, 29, 0, 29]; nui: 6 × 50; nuc: 6 × 50; nuK = [0.001125718080230604, 0.00026259539328454275, 1e-09, 0.003001, 1e-09, 0.003001]; nuD = [7.609787822910004e-07, 4.4121809374946004e-07, 1e-14, 3.03105e-07, 1e-14, 3.03105e-07]; nRad = 16001; nRp = 8999; rad: 16002; radp: 9000; gn = [96, 79, 227]; gx: 3 × 229; dKa: 20; Kco: 20; dPb: 10; Pco: 9; vee = 0.005; kap = 0.16; thet = 0.643828146768499; poc: 830; nL = 1050; nLr = 3313; tA: 3313; tB: 3313; dtG: 3313; rwt: 2446; nZ = 17; nV = 131; vlm: 131; vlg: 131; vix: 951 × 4; lM = 58; lird: 58; lok: 58; lmo = [25, 15, 13, 5]; lC: 4 × 25 × 54; uM = 52; uird: 52; uok: 52; umo = [22, 13, 11, 6]; uC: 4 × 22 × 54; dU2: 12 × 12 × 52 × 52; qsz = [1044, 880, 800, 640]; qps: 58 × 58; qpa: 4 × 1044; qpb: 4 × 1044; ….

The calls to `show` printed:

```text
[-349.0885948535632887509305 +/- 1.21e-17]
[-345.9043984990384742451490 +/- 1.88e-22]
```

## Proof

Comments that start with `-->` or `/->` are Lean's own output: what is new in the first goal and its hypotheses before the next tactic, apart from very long entries. In them, … is a subterm that hasn't changed since that goal or hypothesis was last shown.

```lean
-- Left out here: 1254 repetitive declarations (Config, unit, unitOf, …, overlap_wave).
section
noncomputable section
namespace X
open Finset Numerics QM
theorem scong {ι : Type*} {s : Finset ι} {f g : ι → ℝ} (h : ∀ i ∈ s, f i = g i) : ∑ i ∈ s, f i = ∑ i ∈ s, g i := sum_congr rfl h
notation "⟪" a ", " b "⟫" => inner ℝ a b
macro "sc " x:ident h:ident : tactic => `(tactic| refine Finset.sum_congr rfl fun $x $h => ?_ <;> try rw [Finset.mem_range] at $h:ident)
macro "scr" : tactic => `(tactic| ((repeat' ((with_reducible apply X.scong); intro _ _)) <;> ring1))
macro "sle " x:ident h:ident : tactic => `(tactic| refine Finset.sum_le_sum fun $x $h => ?_ <;> try rw [Finset.mem_range] at $h:ident)
theorem mr {i n : ℕ} (h : i ∈ range n) : i < n := mem_range.1 h
theorem rm {i n : ℕ} (h : i < n) : i ∈ range n := mem_range.2 h

structure Grp (n : ℕ) : Prop where
  pos : 0 < n
  lt : ∀ g < n, ∀ e < n, xr g e < n
  inv : ∀ g < n, ∀ e < n, xr g (xr g e) = e
  self : ∀ g < n, xr g g = 0 ∧ xr g 0 = g
  par : ∀ h < n, ∀ g < n, ∀ e < n, par h (xr g e) = (par h g + par h e) % 2
  sum : ∀ h < n, ∑ g ∈ range n, chi h g = if h = 0 then (n : ℝ) else 0
theorem g4 : Grp 4 := ⟨by decide, by decide, by decide, by decide, by decide, fun h hh => by
  --> ⊢ ∑ g ∈ range 4, chi h g = if h = 0 then ↑4 else 0
  interval_cases h <;> norm_num [sum_range_succ, chi, par]⟩
theorem g8 : Grp 8 := …  -- left out, as it's much like another proof
theorem xr_comm (a b) : xr a b = xr b a := by simp [xr, add_comm]
theorem chi_comm (a b) : chi a b = chi b a := by unfold chi; /-> ⊢ (if par a b = 0 then 1 else -1) = if par b a = 0 then 1 else -1 -/ rw [show par a b = par b a by simp [par, mul_comm]]
theorem chi_sq (a b) : chi a b * chi a b = 1 := by unfold chi; /-> ⊢ ((if par a b = 0 then 1 else -1) * if par a b = 0 then 1 else -1) = 1 -/ split <;> simp
@[simp] theorem chi_zero (a) : chi a 0 = 1 := by simp [chi, par]
@[simp] theorem zero_chi (a) : chi 0 a = 1 := by simp [chi, par]
variable {n h k g e : ℕ}
theorem Grp.chi (G : Grp n) (hh : h < n) (hg : g < n) (he : e < n) : chi h (xr g e) = chi h g * chi h e := by
  have a : Numerics.par h g < 2 := Nat.mod_lt _ two_pos
  have b : Numerics.par h e < 2 := Nat.mod_lt _ two_pos
  unfold Numerics.chi; rw [G.par h hh g hg e he]; /-> ⊢ (if (Numerics.par h g + Numerics.par h e) % 2 = 0 then 1 else -1) = (if Numerics.par h g = 0 then 1 else -1) * if Numerics.par h e = 0 then 1 else -1 -/ split_ifs <;> first | omega | simp
theorem Grp.chi' (G : Grp n) (hh : h < n) (hg : g < n) (he : e < n) : Numerics.chi (xr g e) h = Numerics.chi g h * Numerics.chi e h := by
  simp only [chi_comm _ h, G.chi hh hg he]
theorem Grp.orth (G : Grp n) (hh : h < n) (hk : k < n) :
    ∑ g ∈ range n, Numerics.chi h g * Numerics.chi k g = if h = k then (n : ℝ) else 0 := by
  rw [← sum_congr rfl fun g hg => G.chi' (mr hg) hh hk, G.sum _ (G.lt h hh k hk)]
  --> ⊢ (if xr h k = 0 then ↑n else 0) = if h = k then ↑n else 0
  refine if_congr ⟨fun a => ?_, fun a => a ▸ (G.self h hh).1⟩ rfl rfl
  --> a : xr h k = 0  ⊢ h = k
  rw [← G.inv h hh k hk, a, (G.self h hh).2]
theorem Grp.shift {A : Type*} [AddCommMonoid A] (G : Grp n) (hg : g < n) (F : ℕ → A) :
    ∑ e ∈ range n, F (xr g e) = ∑ e ∈ range n, F e :=
  sum_nbij' (xr g) (xr g) (fun e he => rm (G.lt g hg e (mr he))) (fun e he => rm (G.lt g hg e (mr he)))
    (fun e he => G.inv g hg e (mr he)) (fun e he => G.inv g hg e (mr he)) fun _ _ => rfl
theorem Grp.fold (G : Grp n) (hh : h < n) (hk : k < n) (F : ℕ → ℝ) :
    ∑ g ∈ range n, ∑ e ∈ range n, Numerics.chi h g * Numerics.chi k e * F (xr g e) =
    if h = k then n * ∑ e ∈ range n, Numerics.chi k e * F e else 0 := by
  rw [← ite_zero_mul, ← G.orth hh hk, sum_mul]; sc g hg
  --> g : ℕ;  hg : g < n  ⊢ … = Numerics.chi h g * Numerics.chi k g * …
  rw [← G.shift hg, mul_sum]; sc e he
  --> e : ℕ;  he : e < n
  --> ⊢ Numerics.chi h g * Numerics.chi k (xr g e) * F (xr g (xr g e)) = Numerics.chi h g * Numerics.chi k g * (Numerics.chi k e * F e)
  rw [G.inv g hg e he, G.chi hk hg he]; /-> ⊢ Numerics.chi h g * (Numerics.chi k g * Numerics.chi k e) * F e = … -/ ring

variable {V : Type*} [AddCommGroup V] [Module ℝ V]
abbrev BF (V : Type*) [AddCommGroup V] [Module ℝ V] := V →ₗ[ℝ] V →ₗ[ℝ] ℝ
structure Rp (n : ℕ) (V : Type*) [AddCommGroup V] [Module ℝ V] where
  G : Grp n
  ρ : ℕ → V →ₗ[ℝ] V
  mul : ∀ g < n, ∀ e < n, ∀ x, ρ g (ρ e x) = ρ (xr g e) x
  one : ∀ x, ρ 0 x = x
namespace Rp
variable (R : Rp n V) {B : BF V} {x y : V}
def P (h : ℕ) : V →ₗ[ℝ] V := ∑ g ∈ range n, chi h g • R.ρ g
def Cov (h : ℕ) : Submodule ℝ V where
  carrier := {x | ∀ g < n, R.ρ g x = chi h g • x}
  zero_mem' := by simp
  add_mem' a b g hg := by simp [a g hg, b g hg]
  smul_mem' c x a g hg := by simp [a g hg, smul_comm c]
def Inv (B : BF V) : Prop := ∀ g < n, ∀ x y, B (R.ρ g x) (R.ρ g y) = B x y
theorem P_eq (x) : R.P h x = ∑ g ∈ range n, chi h g • R.ρ g x := by simp [P]
theorem two (hg : g < n) (x) : R.ρ g (R.ρ g x) = x := by rw [R.mul g hg g hg, (R.G.self g hg).1, R.one]
theorem cov (hh : h < n) (x) : R.P h x ∈ R.Cov h := fun g hg => by
  --> ⊢ (R.ρ g) ((R.P h) x) = chi h g • (R.P h) x
  rw [P_eq, map_sum, ← R.G.shift hg, smul_sum]; sc e he
  --> e : ℕ;  he : e < n  ⊢ (R.ρ g) (chi h (xr g e) • (R.ρ (xr g e)) x) = chi h g • chi h e • (R.ρ e) x
  rw [map_smul, R.mul g hg _ (R.G.lt g hg e he), R.G.inv g hg e he, R.G.chi hh hg he, mul_smul]
theorem sumP (x) : ∑ h ∈ range n, R.P h x = (n : ℝ) • x := by
  simp only [P_eq]; rw [sum_comm]
  --> ⊢ ∑ y ∈ range n, ∑ x_1 ∈ range n, chi x_1 y • (R.ρ y) x = ↑n • x
  rw [sum_congr rfl (g := fun g => (if g = 0 then (n : ℝ) else 0) • R.ρ g x)]
  --> ⊢ ∑ g ∈ range n, (if g = 0 then ↑n else 0) • (R.ρ g) x = ↑n • x
  · simp [ite_smul, R.G.pos, R.one]
  --> ⊢ ∀ x_1 ∈ range n, ∑ x_2 ∈ range n, chi x_2 x_1 • (R.ρ x_1) x = (if x_1 = 0 then ↑n else 0) • (R.ρ x_1) x
  intro g hg; /-> g : ℕ;  hg : g ∈ range n  ⊢ ∑ x_1 ∈ range n, chi x_1 g • (R.ρ g) x = (if g = 0 then ↑n else 0) • (R.ρ g) x -/ simp only [← sum_smul, chi_comm _ g, R.G.sum g (mr hg)]
variable {R}
theorem P_cov (hh : h < n) (hk : k < n) (hx : x ∈ R.Cov k) : R.P h x = (if h = k then (n : ℝ) else 0) • x := by
  rw [← R.G.orth hh hk, P_eq, sum_smul]; sc g hg; /-> g : ℕ;  hg : g < n  ⊢ chi h g • (R.ρ g) x = (chi h g * chi k g) • x -/ rw [hx g hg, mul_smul]
theorem Inv.move (hB : R.Inv B) (hg : g < n) (x y) : B (R.ρ g x) y = B x (R.ρ g y) := by
  rw [← hB g hg, R.two hg]
theorem Inv.right (hB : R.Inv B) (hx : x ∈ R.Cov h) (hg : g < n) (y) : B x (R.ρ g y) = chi h g * B x y := by
  simp [← hB.move hg, hx g hg]
theorem Inv.P (hB : R.Inv B) (x y) : B (R.P h x) y = B x (R.P h y) := by
  simp only [P_eq, map_sum, LinearMap.sum_apply]; sc g hg; /-> g : ℕ;  hg : g < n  ⊢ (B (chi h g • (R.ρ g) x)) y = (B x) (chi h g • (R.ρ g) y) -/ simp [hB.move hg]
theorem Inv.fold (hB : R.Inv B) (hh : h < n) (hk : k < n) (hx : x ∈ R.Cov k) (y) :
    B x (R.P h y) = if h = k then n * B x y else 0 := by
  rw [← hB.P, P_cov hh hk hx]; /-> ⊢ (B ((if h = k then ↑n else 0) • x)) y = if h = k then ↑n * (B x) y else 0 -/ split <;> simp
theorem Inv.orth (hB : R.Inv B) (hh : h < n) (hk : k < n) (hx : x ∈ R.Cov h) (hy : y ∈ R.Cov k) (ne : h ≠ k) : B x y = 0 := by
  simpa [P_cov hk hk hy, ne.symm, R.G.pos.ne'] using hB.fold hk hh hx y
theorem Inv.diag (hB : R.Inv B) {u w : ℕ → V} (hu : ∀ h < n, u h ∈ R.Cov h) (hw : ∀ h < n, w h ∈ R.Cov h) :
    B (∑ h ∈ range n, u h) (∑ h ∈ range n, w h) = ∑ h ∈ range n, B (u h) (w h) := by
  rw [map_sum]; sc h hh; rw [map_sum, LinearMap.sum_apply]
  --> h : ℕ;  hh : h < n  ⊢ ∑ d ∈ range n, (B (u d)) (w h) = (B (u h)) (w h)
  exact sum_eq_single_of_mem h (rm hh) fun k hk => hB.orth (mr hk) hh (hu k (mr hk)) (hw h hh)
end Rp

variable {ι κ U : Type*}
theorem bsum (B : BF V) (s : Finset ι) (t : Finset κ) (c : ι → ℝ) (d : κ → ℝ) (u : ι → V) (w : κ → V) :
    B (∑ i ∈ s, c i • u i) (∑ j ∈ t, d j • w j) = ∑ i ∈ s, c i * ∑ j ∈ t, d j * B (u i) (w j) := by
  rw [map_sum B]; simp only [LinearMap.sum_apply]; simp only [map_smul B, LinearMap.smul_apply]; /-> ⊢ ∑ x ∈ s, c x • (B (u x)) (∑ j ∈ t, d j • w j) = ∑ i ∈ s, c i * ∑ j ∈ t, d j * (B (u i)) (w j) -/ simp
theorem bsumr (B : V →ₗ[ℝ] ℝ) (t : Finset κ) (d : κ → ℝ) (w : κ → V) :
    B (∑ j ∈ t, d j • w j) = ∑ j ∈ t, d j * B (w j) := by simp
theorem bsuml (B : BF V) (t : Finset κ) (d : κ → ℝ) (w : κ → V) (x) :
    B (∑ j ∈ t, d j • w j) x = ∑ j ∈ t, d j * B (w j) x := by simp
theorem isum (s : Finset ι) (t : Finset κ) (c : ι → ℝ) (d : κ → ℝ) (u : ι → Fock) (w : κ → Fock) :
    ⟪∑ i ∈ s, c i • u i, ∑ j ∈ t, d j • w j⟫ = ∑ i ∈ s, ∑ j ∈ t, c i * d j * ⟪u i, w j⟫ := by
  rw [sum_inner]; simp only [inner_sum, real_inner_smul_left, real_inner_smul_right]; scr

/-- Quadratic expressions in a slice, and their means. -/
structure Lif (U : Type*) where
  R : (U → ℝ) → ℝ → Prop
  zero : R (fun _ => 0) 0
  add : ∀ {q Q r S}, R q Q → R r S → R (fun u => q u + r u) (Q + S)
  mul : ∀ c {q Q}, R q Q → R (fun u => c * q u) (c * Q)
  pos : ∀ {q Q}, R q Q → (∀ u, 0 ≤ q u) → 0 ≤ Q
theorem Lif.sum (L : Lif U) (s : Finset ι) {q : ι → U → ℝ} {Q : ι → ℝ} (h : ∀ a ∈ s, L.R (q a) (Q a)) :
    L.R (fun u => ∑ a ∈ s, q a u) (∑ a ∈ s, Q a) := by
  induction s using Finset.cons_induction with
  --> h : ∀ a ∈ ∅, L.R (q a) (Q a)  ⊢ L.R (fun u => ∑ a ∈ ∅, q a u) (∑ a ∈ ∅, Q a)
  | empty => simpa using L.zero
  --> a : ι;  ha : a ∉ s;  ih : (∀ a ∈ s, L.R (q a) (Q a)) → L.R (fun u => ∑ a ∈ s, q a u) (∑ a ∈ s, Q a)
  --> h : ∀ a_1 ∈ cons a s ha, L.R (q a_1) (Q a_1)
  --> ⊢ L.R (fun u => ∑ a ∈ cons a s ha, q a u) (∑ a ∈ cons a s ha, Q a)
  | cons a s ha ih => simp only [sum_cons]; /-> ⊢ L.R (fun u => q a u + ∑ a ∈ s, q a u) (Q a + ∑ a ∈ s, Q a) -/ exact L.add (h a (by simp)) (ih fun b hb => h b (by simp [hb]))

theorem exists_proj (s : Finset κ) (v : κ → Fock) (z : Fock) :
    ∃ w ∈ Submodule.span ℝ (v '' s), ∀ y ∈ Submodule.span ℝ (v '' s), ⟪y, z - w⟫ = 0 := by
  classical
  induction s using Finset.induction_on generalizing z with
  --> ⊢ ∃ w ∈ Submodule.span ℝ (v '' ↑∅), ∀ y ∈ Submodule.span ℝ (v '' ↑∅), ⟪y, z - w⟫ = 0
  | empty => simp
  | insert a s _ ih =>
    --> a : κ;  a✝ : a ∉ s
    --> ih : ∀ (z : Fock), ∃ w ∈ Submodule.span ℝ (v '' ↑s), ∀ y ∈ Submodule.span ℝ (v '' ↑s), ⟪y, z - w⟫ = 0
    --> ⊢ ∃ w ∈ Submodule.span ℝ (v '' ↑(insert a s)), ∀ y ∈ Submodule.span ℝ (v '' ↑(insert a s)), ⟪y, z - w⟫ = 0
    obtain ⟨w, hw, h⟩ := ih z
    --> w : Fock;  hw : w ∈ Submodule.span ℝ (v '' ↑s);  h : ∀ y ∈ Submodule.span ℝ (v '' ↑s), ⟪y, z - w⟫ = 0
    obtain ⟨b, hb, h'⟩ := ih (v a)
    --> b : Fock;  hb : b ∈ Submodule.span ℝ (v '' ↑s)
    --> h' : ∀ y ∈ Submodule.span ℝ (v '' ↑s), ⟪y, v a - b⟫ = 0
    rw [coe_insert, Set.image_insert_eq]
    --> ⊢ ∃ w ∈ Submodule.span ℝ (insert (v a) (v '' ↑s)), ∀ y ∈ Submodule.span ℝ (insert (v a) (v '' ↑s)), ⟪y, z - w⟫ = 0
    obtain ⟨c, hc⟩ : ∃ c : ℝ, ⟪v a - b, z - w⟫ = c * ⟪v a - b, v a - b⟫ := by
      by_cases e : ⟪v a - b, v a - b⟫ = 0
      --> e : ⟪v a - b, v a - b⟫ = 0
      · have := real_inner_mul_inner_self_le (v a - b) (z - w)
        --> this : ⟪v a - b, z - w⟫ * ⟪v a - b, z - w⟫ ≤ ⟪v a - b, v a - b⟫ * ⟪z - w, z - w⟫
        rw [e] at this; /-> this : ⟪v a - b, z - w⟫ * ⟪v a - b, z - w⟫ ≤ 0 * ⟪z - w, z - w⟫ -/ exact ⟨0, by nlinarith⟩
      --> e : ¬⟪v a - b, v a - b⟫ = 0
      · exact ⟨_, (div_mul_cancel₀ _ e).symm⟩
    refine ⟨w + c • (v a - b), Submodule.mem_span_insert.2 ⟨c, w - c • b, sub_mem hw (Submodule.smul_mem _ _ hb), by module⟩, fun y hy => ?_⟩
    --> y : Fock;  hy : y ∈ Submodule.span ℝ (insert (v a) (v '' ↑s))  ⊢ ⟪y, z - (w + c • (v a - b))⟫ = 0
    obtain ⟨d, t, ht, rfl⟩ := Submodule.mem_span_insert.1 hy
    --> d : ℝ;  t : Fock;  ht : t ∈ Submodule.span ℝ (v '' ↑s)
    --> hy : d • v a + t ∈ Submodule.span ℝ (insert (v a) (v '' ↑s))
    --> ⊢ ⟪d • v a + t, z - (w + c • (v a - b))⟫ = 0
    have m := add_mem ht (Submodule.smul_mem _ d hb)
    --> m : t + d • b ∈ Submodule.span ℝ (v '' ↑s)
    rw [show d • v a + t = d • (v a - b) + (t + d • b) by module, ← sub_sub, inner_add_left, real_inner_smul_left,
      inner_sub_right _ (z - w), inner_sub_right _ (z - w), real_inner_smul_right, real_inner_smul_right, h _ m, h' _ m, hc]
    --> ⊢ d * (c * ⟪v a - b, v a - b⟫ - c * ⟪v a - b, v a - b⟫) + (0 - c * 0) = 0
    ring

theorem schur (s : Finset κ) (K D : κ → κ → ℝ) (hK : ∀ z : κ → ℝ, 0 ≤ ∑ a ∈ s, ∑ b ∈ s, K a b * (z a * z b))
    (hD : ∀ z : κ → ℝ, 0 ≤ ∑ a ∈ s, ∑ b ∈ s, D a b * (z a * z b)) (sy : ∀ a b, D a b = D b a) :
    0 ≤ ∑ a ∈ s, ∑ b ∈ s, K a b * D a b := by
  classical
  have key (K : κ → κ → ℝ) (hK : ∀ z : κ → ℝ, 0 ≤ ∑ a ∈ s, ∑ b ∈ s, K a b * (z a * z b)) (sy : ∀ a b, K a b = K b a) :
      (Matrix.of fun a b : s => K a b).PosSemidef := by
    refine .of_dotProduct_mulVec_nonneg (by ext a b; simp [sy a]) fun x => ?_
    --> x : ↥s → ℝ  ⊢ 0 ≤ star x ⬝ᵥ (Matrix.of fun a b => K ↑a ↑b).mulVec x
    refine (hK fun a => if h : a ∈ s then x ⟨a, h⟩ else 0).trans_eq ?_
    --> ⊢ ∑ a ∈ s, ∑ b ∈ s, K a b * ((if h : a ∈ s then x ⟨a, h⟩ else 0) * if h : b ∈ s then x ⟨b, h⟩ else 0) = …
    simp only [← sum_coe_sort s]; simp [dotProduct, Matrix.mulVec, mul_sum]; /-> ⊢ ∑ i ∈ s.attach, ∑ i_1 ∈ s.attach, K ↑i ↑i_1 * (x i * x i_1) = ∑ i ∈ s.attach, ∑ i_1 ∈ s.attach, x i * (K ↑i ↑i_1 * x i_1) -/ scr
  have h := ((key (fun a b => K a b + K b a) (fun z => by
    --> z : κ → ℝ  ⊢ 0 ≤ ∑ a ∈ s, ∑ b ∈ s, (K a b + K b a) * (z a * z b)
    simp only [add_mul, sum_add_distrib]; refine add_nonneg (hK z) ((hK z).trans_eq ?_)
    --> ⊢ ∑ a ∈ s, ∑ b ∈ s, K a b * (z a * z b) = ∑ x ∈ s, ∑ x_1 ∈ s, K x_1 x * (z x * z x_1)
    rw [sum_comm]; scr) fun _ _ => add_comm _ _).hadamard (key D hD sy)).dotProduct_mulVec_nonneg 1
  --> h : 0 ≤ star 1 ⬝ᵥ ((Matrix.of fun a b => K ↑a ↑b + K ↑b ↑a).hadamard (Matrix.of fun a b => D ↑a ↑b)).mulVec 1
  have h2 : 0 ≤ ∑ a ∈ s, ∑ b ∈ s, (K a b + K b a) * D a b := by
    simp only [← sum_coe_sort s]; /-> ⊢ 0 ≤ ∑ i, ∑ i_1, (K ↑i ↑i_1 + K ↑i_1 ↑i) * D ↑i ↑i_1 -/ simpa [dotProduct, Matrix.mulVec] using h
  have : ∑ a ∈ s, ∑ b ∈ s, K b a * D a b = ∑ a ∈ s, ∑ b ∈ s, K a b * D a b := by
    rw [sum_comm]; sc a ha; sc b hb; /-> a : κ;  ha : a ∈ s;  b : κ;  hb : b ∈ s  ⊢ K a b * D b a = K a b * D a b -/ rw [sy]
  simp only [add_mul, sum_add_distrib] at h2; /-> h2 : 0 ≤ ∑ x ∈ s, ∑ x_1 ∈ s, K x x_1 * D x x_1 + ∑ x ∈ s, ∑ x_1 ∈ s, K x_1 x * D x x_1 -/ linarith

theorem gram_nonneg (s : Finset κ) (K : κ → κ → ℝ) (hK : ∀ z : κ → ℝ, 0 ≤ ∑ a ∈ s, ∑ b ∈ s, K a b * (z a * z b))
    (w : κ → Fock) : 0 ≤ ∑ a ∈ s, ∑ b ∈ s, K a b * ⟪w a, w b⟫ :=
  schur s K _ hK (fun z => (real_inner_self_nonneg (x := ∑ a ∈ s, z a • w a)).trans_eq (by rw [isum]; scr)) fun _ _ => real_inner_comm _ _

theorem psd_of_bdd {s : Finset κ} {K : κ → κ → ℝ} {l : κ → ℝ} {e : ℝ}
    (h : ∀ z : κ → ℝ, 2 * ∑ a ∈ s, l a * z a - ∑ a ∈ s, ∑ b ∈ s, K a b * (z a * z b) ≤ e) (z : κ → ℝ) :
    0 ≤ ∑ a ∈ s, ∑ b ∈ s, K a b * (z a * z b) := by
  have H (t : ℝ) : 2 * (t * ∑ a ∈ s, l a * z a) - t ^ 2 * ∑ a ∈ s, ∑ b ∈ s, K a b * (z a * z b) ≤ e := by
    refine le_of_eq_of_le ?_ (h fun a => t * z a); simp only [mul_sum]; /-> ⊢ ∑ i ∈ s, 2 * (t * (l i * z i)) - ∑ x ∈ s, ∑ i ∈ s, t ^ 2 * (K x i * (z x * z i)) = ∑ i ∈ s, 2 * (l i * (t * z i)) - ∑ a ∈ s, ∑ b ∈ s, K a b * (t * z a * (t * z b)) -/ congr 1 <;> scr
  generalize ∑ a ∈ s, ∑ b ∈ s, K a b * (z a * z b) = Q at *
  --> Q : ℝ;  H : ∀ (t : ℝ), 2 * (t * ∑ a ∈ s, l a * z a) - t ^ 2 * Q ≤ e  ⊢ 0 ≤ Q
  by_contra! c
  --> c : Q < 0  ⊢ False
  have p : 0 ≤ (|e| + 1) / -Q := div_nonneg (by positivity) (by linarith)
  have a := H √((|e| + 1) / -Q); have b := H (-√((|e| + 1) / -Q))
  --> a : 2 * (√((|e| + 1) / -Q) * ∑ a ∈ s, l a * z a) - √((|e| + 1) / -Q) ^ 2 * Q ≤ e
  --> b : 2 * (-√((|e| + 1) / -Q) * ∑ a ∈ s, l a * z a) - (-√((|e| + 1) / -Q)) ^ 2 * Q ≤ e
  rw [neg_sq] at b; rw [Real.sq_sqrt p] at a b
  --> a : 2 * (√((|e| + 1) / -Q) * ∑ a ∈ s, l a * z a) - (|e| + 1) / -Q * Q ≤ e
  --> b : 2 * (-√((|e| + 1) / -Q) * ∑ a ∈ s, l a * z a) - (|e| + 1) / -Q * Q ≤ e
  have := div_mul_cancel₀ (|e| + 1) (show -Q ≠ 0 by linarith)
  --> this : (|e| + 1) / -Q * -Q = |e| + 1
  linarith [le_abs_self e]

theorem Lif.dual [Nonempty U] (L : Lif U) (s : Finset κ) (K : κ → κ → ℝ) {l : κ → U → ℝ} {v : κ → Fock} {e : U → ℝ} {E : ℝ}
    (he : L.R e E) (hl : ∀ a b, L.R (fun u => l a u * l b u) ⟪v a, v b⟫)
    (h : ∀ u (z : κ → ℝ), 2 * ∑ a ∈ s, l a u * z a - ∑ a ∈ s, ∑ b ∈ s, K a b * (z a * z b) ≤ e u) (Z : κ → Fock) :
    2 * ∑ a ∈ s, ⟪v a, Z a⟫ - ∑ a ∈ s, ∑ b ∈ s, K a b * ⟪Z a, Z b⟫ ≤ E := by
  classical
  choose w hw ho using fun a => exists_proj s v (Z a)
  --> w : κ → Fock;  hw : ∀ (a : κ), w a ∈ Submodule.span ℝ (v '' ↑s)
  --> ho : ∀ (a : κ), ∀ y ∈ Submodule.span ℝ (v '' ↑s), ⟪y, Z a - w a⟫ = 0
  choose M hM using fun a => (Submodule.mem_span_image_finset_iff_exists_fun' ℝ).1 (hw a)
  --> M : κ → κ → ℝ;  hM : ∀ (a : κ), ∑ i ∈ s, M a i • v i = w a
  have l1 (a b) : L.R (fun u => l a u * ∑ c ∈ s, M b c * l c u) ⟪v a, w b⟫ := by
    simpa only [← hM, inner_sum, real_inner_smul_right, mul_sum, mul_left_comm (l a _)] using L.sum s fun c _ => L.mul (M b c) (hl a c)
  have l2 (a b) : L.R (fun u => (∑ c ∈ s, M a c * l c u) * ∑ c ∈ s, M b c * l c u) ⟪w a, w b⟫ := by
    rw [← hM a]
    --> ⊢ L.R (fun u => (∑ c ∈ s, M a c * l c u) * ∑ c ∈ s, M b c * l c u) ⟪∑ i ∈ s, M a i • v i, w b⟫
    simpa only [sum_inner, real_inner_smul_left, sum_mul, mul_assoc] using L.sum s fun c _ => L.mul (M a c) (l1 c b)
  have A := L.pos (L.add (L.add he (L.mul (-2) (L.sum s fun a _ => l1 a a))) (L.sum s fun a _ => L.sum s fun b _ => L.mul (K a b) (l2 a b)))
    fun u => by linarith [h u fun a => ∑ c ∈ s, M a c * l c u]
  --> A : 0 ≤ E + -2 * ∑ a ∈ s, ⟪v a, w a⟫ + ∑ a ∈ s, ∑ a_1 ∈ s, K a a_1 * ⟪w a, w a_1⟫
  have B := gram_nonneg s K (psd_of_bdd (h (Classical.arbitrary U))) fun a => Z a - w a
  --> B : 0 ≤ ∑ a ∈ s, ∑ b ∈ s, K a b * ⟪Z a - w a, Z b - w b⟫
  have C (a b) : ⟪Z a - w a, Z b - w b⟫ = ⟪Z a, Z b⟫ - ⟪w a, w b⟫ := by
    have x := ho b _ (hw a); have y := ho a _ (hw b); rw [real_inner_comm] at y
    --> x : ⟪w a, Z b - w b⟫ = 0;  y : ⟪Z a - w a, w b⟫ = 0
    simp only [inner_sub_left, inner_sub_right] at x y ⊢; /-> x : ⟪w a, Z b⟫ - ⟪w a, w b⟫ = 0;  y : ⟪Z a, w b⟫ - ⟪w a, w b⟫ = 0  ⊢ ⟪Z a, Z b⟫ - ⟪w a, Z b⟫ - (⟪Z a, w b⟫ - ⟪w a, w b⟫) = ⟪Z a, Z b⟫ - ⟪w a, w b⟫ -/ linarith
  have D : ∑ a ∈ s, ⟪v a, Z a⟫ = ∑ a ∈ s, ⟪v a, w a⟫ := sum_congr rfl fun a ha => by
    --> a : κ;  ha : a ∈ s  ⊢ ⟪v a, Z a⟫ = ⟪v a, w a⟫
    rw [← sub_eq_zero, ← inner_sub_right]; /-> ⊢ ⟪v a, Z a - w a⟫ = 0 -/ exact ho a _ (Submodule.subset_span ⟨a, ha, rfl⟩)
  simp only [C, mul_sub, sum_sub_distrib] at B; /-> B : 0 ≤ ∑ x ∈ s, ∑ x_1 ∈ s, K x x_1 * ⟪Z x, Z x_1⟫ - ∑ x ∈ s, ∑ x_1 ∈ s, K x x_1 * ⟪w x, w x_1⟫ -/ linarith
end X
end
end

-- Module Fun
section
noncomputable section
namespace X
open Finset Numerics QM
def tsub : Submodule ℝ (Space → ℝ) where
  carrier := {f | Trial f}
  zero_mem' := show Trial fun _ : Space => (0:ℝ) from ⟨fun n => ⟨0, by simp⟩⟩
  add_mem' {f g} (a : Trial f) (b : Trial g) := show Trial fun x => f x + g x by fun_prop
  smul_mem' c f (a : Trial f) := show Trial fun x => c * f x by fun_prop
def TS : Type := tsub
instance : AddCommGroup TS := tsub.addCommGroup
instance : Module ℝ TS := tsub.module
def TS.f (u : TS) : Space → ℝ := u.1
def TS.mk (f : Space → ℝ) (h : Trial f) : TS := ⟨f, h⟩
@[simp] theorem f_mk (f h) : (TS.mk f h).f = f := rfl
@[fun_prop] theorem TS.tr (u : TS) : Trial u.f := u.2
@[fun_prop] theorem TS.ra (u : TS) : Rapid u.f := u.tr.rapid
@[fun_prop] theorem TS.te (u : TS) : Tempered u.f := u.tr.tempered
@[ext] theorem TS.ext {u w : TS} (h : ∀ x, u.f x = w.f x) : u = w := Subtype.ext (funext h)
@[simp] theorem f_add (u w : TS) : (u + w).f = fun x => u.f x + w.f x := rfl
@[simp] theorem f_smul (c : ℝ) (w : TS) : (c • w).f = fun x => c * w.f x := rfl
@[simp] theorem f_zero : (0 : TS).f = fun _ => 0 := rfl
@[simp] theorem f_sum {ι} (s : Finset ι) (w : ι → TS) : (∑ i ∈ s, w i).f = fun x => ∑ i ∈ s, (w i).f x := by
  induction s using Finset.cons_induction <;> simp [*]
attribute [irreducible] TS.f TS.mk

def mkB {V : Type*} [AddCommGroup V] [Module ℝ V] (B : V → V → ℝ) (sy : ∀ u w, B u w = B w u) (ad : ∀ u v w, B (u + v) w = B u w + B v w)
    (sm : ∀ (c : ℝ) u w, B (c • u) w = c * B u w) : BF V :=
  LinearMap.mk₂ ℝ B ad sm (fun u v w => by simp only [sy u, ad]) fun c u w => by simp only [sy u, sm, smul_eq_mul]
def ml : TS →ₗ[ℝ] TS →ₗ[ℝ] TS := LinearMap.mk₂ ℝ (fun u w => .mk (fun x => u.f x * w.f x) (u.tr.mul_tempered w.te))
  (by intros; ext; simp; ring) (by intros; ext; simp; ring) (by intros; ext; simp; ring) (by intros; ext; simp; /-> c✝ : ℝ;  m✝ n✝ : TS;  x✝ : Space  ⊢ m✝.f x✝ * (c✝ * n✝.f x✝) = c✝ * (m✝.f x✝ * n✝.f x✝) -/ ring)
@[simp] theorem f_ml (u w : TS) : (ml u w).f = fun x => u.f x * w.f x := by simp [ml]
theorem ml_comm (u w) : ml u w = ml w u := by ext; /-> x✝ : Space  ⊢ ((ml u) w).f x✝ = ((ml w) u).f x✝ -/ simp [mul_comm]
def So : BF TS := mkB (fun u w => ∫ x, u.f x * w.f x) (by simp [mul_comm])
  (by intros; simp only [f_add, add_mul]; /-> u✝ v✝ w✝ : TS  ⊢ ∫ (x : Space), u✝.f x * w✝.f x + v✝.f x * w✝.f x = (∫ (x : Space), u✝.f x * w✝.f x) + ∫ (x : Space), v✝.f x * w✝.f x -/ exact integral_add (by fun_prop) (by fun_prop))
  (by simp [mul_assoc, integral_const_mul])
theorem So_eq (u w) : So u w = ∫ x, u.f x * w.f x := rfl
theorem So_comm (u w) : So u w = So w u := by simp [So_eq, mul_comm]
theorem So_ml (v u w) : So (ml v u) w = So (ml v w) u := by simp only [So_eq, f_ml]; congr 1; ext; /-> x✝ : Space  ⊢ v.f x✝ * u.f x✝ * w.f x✝ = v.f x✝ * w.f x✝ * u.f x✝ -/ ring
def Tk : BF TS := mkB (fun u w => form₁ (fun _ => 0) u.f w.f) (fun _ _ => form₁_comm ..)
  (by intro u v w; simp only [f_add]; /-> u v w : TS  ⊢ form₁ (fun x => 0) (fun x => u.f x + v.f x) w.f = form₁ (fun x => 0) u.f w.f + form₁ (fun x => 0) v.f w.f -/ first | (apply form₁_add <;> fun_prop) | (simp only [form₁_comm (ψ := w.f)]; apply form₁_add <;> fun_prop))
  (by intro c u w; simp only [f_smul]; /-> c : ℝ;  u w : TS  ⊢ form₁ (fun x => 0) (fun x => c * u.f x) w.f = c * form₁ (fun x => 0) u.f w.f -/ first | (apply form₁_const_mul <;> fun_prop) | (simp only [form₁_comm (ψ := w.f)]; apply form₁_const_mul <;> fun_prop))
theorem Tk_eq (u w) : Tk u w = form₁ (fun _ => 0) u.f w.f := rfl
theorem Tk_comm (u w) : Tk u w = Tk w u := form₁_comm ..
theorem Tk_self (u) : Tk u u = (∫ x, gradSq u.f x) / 2 := by rw [Tk_eq, form₁_self (by fun_prop) u.tr]; /-> ⊢ (∫ (x : Space), gradSq u.f x) / 2 + ∫ (x : Space), 0 * u.f x ^ 2 = (∫ (x : Space), gradSq u.f x) / 2 -/ simp

structure Ker where
  k : ℝ → ℝ
  w : Weight fun x : Space => k ‖x‖
theorem Ker.w2 (K : Ker) : Weight fun y : Config 2 => K.k ‖y 0 - y 1‖ :=
  K.w.comp (A := fun y : Config 2 => y 0 - y 1) (by fun_prop)
theorem rapid2 (u w : TS) : Rapid fun y : Config 2 => u.f (y 0) * w.f (y 1) := by
  have a := u.tr; have b := w.tr; generalize u.f = f at *; generalize w.f = g at *; /-> f : Space → ℝ;  a : Trial f;  g : Space → ℝ;  b : Trial g  ⊢ Rapid fun y => f (y 0) * g (y 1) -/ fun_prop
theorem Ker.int (K : Ker) (u w : TS) : Integrable fun y : Config 2 => K.k ‖y 0 - y 1‖ * (u.f (y 0) * w.f (y 1)) := by
  have (V F : Config 2 → ℝ) (a : Weight V) (b : Rapid F) : Integrable fun y => V y * F y := by fun_prop
  exact this _ _ K.w2 (rapid2 u w)
def Ker.B (K : Ker) : BF TS := mkB (fun u w => ∫ y : Config 2, K.k ‖y 0 - y 1‖ * (u.f (y 0) * w.f (y 1)))
  (fun u w => by
    --> ⊢ ∫ (y : Config 2), K.k ‖y 0 - y 1‖ * (u.f (y 0) * w.f (y 1)) = ∫ (y : Config 2), K.k ‖y 0 - y 1‖ * (w.f (y 0) * u.f (y 1))
    rw [(integral_two_particles (K.int u w)).1, (integral_two_particles (K.int w u)).2]
    --> ⊢ ∫ (y : Space) (z : Space), K.k ‖![y, z] 0 - ![y, z] 1‖ * (u.f (![y, z] 0) * w.f (![y, z] 1)) = ∫ (z : Space) (y : Space), K.k ‖![y, z] 0 - ![y, z] 1‖ * (w.f (![y, z] 0) * u.f (![y, z] 1))
    congr 1; ext x; congr 1; ext y; /-> x y : Space  ⊢ K.k ‖![x, y] 0 - ![x, y] 1‖ * (u.f (![x, y] 0) * w.f (![x, y] 1)) = K.k ‖![y, x] 0 - ![y, x] 1‖ * (w.f (![y, x] 0) * u.f (![y, x] 1)) -/ simp [norm_sub_rev x, mul_comm])
  (by intros; simp only [f_add, add_mul, mul_add]; /-> u✝ v✝ w✝ : TS  ⊢ ∫ (y : Config 2), K.k ‖y 0 - y 1‖ * (u✝.f (y 0) * w✝.f (y 1)) + K.k ‖y 0 - y 1‖ * (v✝.f (y 0) * w✝.f (y 1)) = (∫ (y : Config 2), K.k ‖y 0 - y 1‖ * (u✝.f (y 0) * w✝.f (y 1))) + ∫ (y : Config 2), K.k ‖y 0 - y 1‖ * (v✝.f (y 0) * w✝.f (y 1)) -/ exact integral_add (K.int _ _) (K.int _ _))
  (by intros; rw [← integral_const_mul]; congr 1; ext; simp only [f_smul]; /-> c✝ : ℝ;  u✝ w✝ : TS;  x✝ : Config 2  ⊢ K.k ‖x✝ 0 - x✝ 1‖ * (c✝ * u✝.f (x✝ 0) * w✝.f (x✝ 1)) = c✝ * (K.k ‖x✝ 0 - x✝ 1‖ * (u✝.f (x✝ 0) * w✝.f (x✝ 1))) -/ ring)
theorem Ker.eq (K : Ker) (u w) : K.B u w = ∫ y : Config 2, K.k ‖y 0 - y 1‖ * (u.f (y 0) * w.f (y 1)) := rfl
theorem Ker.eq' (K : Ker) (u w) : K.B u w = ∫ x, ∫ y, u.f x * w.f y * K.k ‖x - y‖ := by
  rw [K.eq, (integral_two_particles (K.int u w)).1]; /-> ⊢ ∫ (y : Space) (z : Space), K.k ‖![y, z] 0 - ![y, z] 1‖ * (u.f (![y, z] 0) * w.f (![y, z] 1)) = … -/ simp [mul_comm]
theorem Ker.comm (K : Ker) (u w) : K.B u w = K.B w u := by
  rw [K.eq, K.eq, (integral_two_particles (K.int u w)).1, (integral_two_particles (K.int w u)).2]
  --> ⊢ ∫ (y : Space) (z : Space), K.k ‖![y, z] 0 - ![y, z] 1‖ * (u.f (![y, z] 0) * w.f (![y, z] 1)) = ∫ (z : Space) (y : Space), K.k ‖![y, z] 0 - ![y, z] 1‖ * (w.f (![y, z] 0) * u.f (![y, z] 1))
  congr 1; ext x; congr 1; ext y; simp [norm_sub_rev x, mul_comm]
def Kc : Ker := ⟨fun r => 1 / r, by fun_prop⟩

def sg (g : ℕ) : Fin 3 → ℝ := ![chi 1 g, chi 2 g, 1]
theorem sg_sq (g k) : sg g k * sg g k = 1 := by fin_cases k <;> simp [sg, chi_sq]
def rf (g : ℕ) : Space ≃ₗᵢ[ℝ] Space where
  toFun x := .toLp 2 fun k => sg g k * x k
  invFun x := .toLp 2 fun k => sg g k * x k
  map_add' x y := by ext; /-> i✝ : Fin 3  ⊢ (WithLp.toLp 2 fun k => sg g k * (x + y).ofLp k).ofLp i✝ = ((WithLp.toLp 2 fun k => sg g k * x.ofLp k) + WithLp.toLp 2 fun k => sg g k * y.ofLp k).ofLp i✝ -/ simp [mul_add]
  map_smul' c x := by ext; simp; /-> i✝ : Fin 3  ⊢ sg g i✝ * (c * x.ofLp i✝) = c * (sg g i✝ * x.ofLp i✝) -/ ring
  left_inv x := by ext; /-> i✝ : Fin 3  ⊢ ((fun x => WithLp.toLp 2 fun k => sg g k * x.ofLp k) ((fun x => WithLp.toLp 2 fun k => sg g k * x.ofLp k) x)).ofLp i✝ = x.ofLp i✝ -/ simp [← mul_assoc, sg_sq]
  right_inv x := by ext; simp [← mul_assoc, sg_sq]
  norm_map' x := by simp [EuclideanSpace.norm_eq, mul_pow, sq (sg _ _), sg_sq]
theorem rf_ap (g x k) : rf g x k = sg g k * x k := rfl
theorem trial_rf (g) (u : TS) : Trial fun x => u.f (rf g x) :=
  u.tr.comp ⟨.of_lipschitz (rf g).lipschitz, 1, by simp⟩
def R4 : Rp 4 TS where
  G := g4
  ρ g := ⟨⟨fun u => .mk _ (trial_rf g u), by intros; ext; simp⟩, by intros; ext; /-> m✝ : ℝ;  x✝¹ : TS;  x✝ : Space  ⊢ ({ toFun := fun u => TS.mk (fun x => u.f ((rf g) x)) ⋯, map_add' := ⋯ }.toFun (m✝ • x✝¹)).f x✝ = ((RingHom.id ℝ) m✝ • { toFun := fun u => TS.mk (fun x => u.f ((rf g) x)) ⋯, map_add' := ⋯ }.toFun x✝¹).f x✝ -/ simp⟩
  mul g hg e he u := by
    --> ⊢ { toFun := fun u => TS.mk (fun x => u.f ((rf g) x)) ⋯, map_add' := ⋯, map_smul' := ⋯ } ({ toFun := fun u => TS.mk (fun x => u.f ((rf e) x)) ⋯, map_add' := ⋯, map_smul' := ⋯ } u) = { toFun := fun u => TS.mk (fun x => u.f ((rf (xr g e)) x)) ⋯, map_add' := ⋯, map_smul' := ⋯ } u
    ext x; simp; congr 1; ext k; simp only [rf_ap]
    --> x : Space;  k : Fin 3  ⊢ sg e k * (sg g k * x.ofLp k) = sg (xr g e) k * x.ofLp k
    fin_cases k <;> simp [sg, g4.chi _ hg he] <;> ring
  one u := by ext x; simp; congr 1; ext k; simp only [rf_ap]; /-> x : Space;  k : Fin 3  ⊢ sg 0 k * x.ofLp k = x.ofLp k -/ fin_cases k <;> simp [sg]
@[simp] theorem f_rho (g u) : (R4.ρ g u).f = fun x => u.f (rf g x) := by simp [R4]
theorem rho_ml (g u w) : R4.ρ g (ml u w) = ml (R4.ρ g u) (R4.ρ g w) := by ext; /-> x✝ : Space  ⊢ ((R4.ρ g) ((ml u) w)).f x✝ = ((ml ((R4.ρ g) u)) ((R4.ρ g) w)).f x✝ -/ simp
theorem int_rf (g) (F : Space → ℝ) : ∫ x, F (rf g x) = ∫ x, F x := MeasureTheory.integral_comp (rf g) F
theorem So_inv : R4.Inv So := fun g _ u w => by
  --> ⊢ (So ((R4.ρ g) u)) ((R4.ρ g) w) = (So u) w
  simp only [So_eq, f_rho]; /-> ⊢ ∫ (x : Space), u.f ((rf g) x) * w.f ((rf g) x) = ∫ (x : Space), u.f x * w.f x -/ exact int_rf g fun x => u.f x * w.f x
theorem Ker.inv (K : Ker) : R4.Inv K.B := fun g _ u w => by
  --> ⊢ (K.B ((R4.ρ g) u)) ((R4.ρ g) w) = (K.B u) w
  simp only [K.eq', f_rho]; symm; rw [← int_rf g]; congr 1; ext x; rw [← int_rf g]
  --> x : Space
  --> ⊢ ∫ (x_1 : Space), u.f ((rf g) x) * w.f ((rf g) x_1) * K.k ‖(rf g) x - (rf g) x_1‖ = ∫ (y : Space), u.f ((rf g) x) * w.f ((rf g) y) * K.k ‖x - y‖
  simp only [← map_sub, LinearIsometryEquiv.norm_map]
theorem Tk_inv : R4.Inv Tk := fun g _ u w => by
  --> ⊢ (Tk ((R4.ρ g) u)) ((R4.ρ g) w) = (Tk u) w
  have (f : Space → ℝ) (k x) : pd (unit k) (fun x => f (rf g x)) x = sg g k * pd (unit k) f (rf g x) := by
    have e : rf g (unit k) = sg g k • unit k := by ext j; /-> j : Fin 3  ⊢ ((rf g) (unit k)).ofLp j = (sg g k • unit k).ofLp j -/ by_cases h : j = k <;> simp [rf_ap, unit, h]
    have := (rf g).toContinuousLinearEquiv.comp_right_fderiv (f := f) (x := x)
    --> this : fderiv ℝ (f ∘ ⇑↑(rf g)) x = fderiv ℝ f (↑(rf g) x) ∘SL ↑↑(rf g)
    refine (DFunLike.congr_fun this (unit k)).trans ?_
    --> ⊢ (fderiv ℝ f (↑(rf g) x) ∘SL ↑↑(rf g)) (unit k) = sg g k * pd (unit k) f ((rf g) x)
    simp [e, pd]
  simp only [Tk_eq, f_rho, form₁, this, zero_mul, add_zero]; symm; rw [← int_rf g]; congr 1; ext x; sc k hk
  --> x : Space;  k : Fin 3;  hk : k ∈ univ
  --> ⊢ pd (unit k) u.f ((rf g) x) * pd (unit k) w.f ((rf g) x) / 2 = sg g k * pd (unit k) u.f ((rf g) x) * (sg g k * pd (unit k) w.f ((rf g) x)) / 2
  rw [mul_mul_mul_comm, sg_sq, one_mul]
theorem cov_ml {h k u w} (hh : h < 4) (hk : k < 4) (a : u ∈ R4.Cov h) (b : w ∈ R4.Cov k) : ml u w ∈ R4.Cov (xr h k) := fun g hg => by
  --> ⊢ (R4.ρ g) ((ml u) w) = chi (xr h k) g • (ml u) w
  simp [rho_ml, a g hg, b g hg, g4.chi' hg hh hk, smul_smul, mul_comm]
attribute [irreducible] R4 So Tk Ker.B ml
end X
end
end

-- Module Fk
section
noncomputable section
namespace X
open Finset Numerics QM
def mkL {V W : Type*} [AddCommGroup V] [Module ℝ V] [AddCommGroup W] [Module ℝ W] (F : V → W)
    (h : ∀ (c d : ℝ) u w, F (c • u + d • w) = c • F u + d • F w) : V →ₗ[ℝ] W :=
  ⟨⟨F, fun u w => by simpa using h 1 1 u w⟩, fun c u => by simpa using h c 0 u 0⟩
def An (s : ℕ) : TS →ₗ[ℝ] Fock →ₗ[ℝ] Fock := mkL (fun u => Fock.destroy s u.f) fun c d u w => LinearMap.ext fun Φ => by
  --> ⊢ (Fock.destroy s (c • u + d • w).f) Φ = (c • Fock.destroy s u.f + d • Fock.destroy s w.f) Φ
  simpa using Fock.destroy_sum s Φ (I := univ) (F := fun i => (![u, w] i).f) (fun _ _ => TS.ra _) ![c, d]
def Cr (s : ℕ) : TS →ₗ[ℝ] Fock →ₗ[ℝ] Fock := mkL (fun u => Fock.create s u.f) fun c d u w => LinearMap.ext fun Φ => by
  --> ⊢ (Fock.create s (c • u + d • w).f) Φ = (c • Fock.create s u.f + d • Fock.create s w.f) Φ
  simpa using Fock.create_sum s Φ (I := univ) (F := fun i => (![u, w] i).f) (fun _ _ => TS.ra _) ![c, d]
theorem An_eq (s u) : An s u = Fock.destroy s u.f := rfl
theorem ic (s u x y) : ⟪Cr s u x, y⟫ = ⟪x, An s u y⟫ := Fock.inner_create ..
theorem ic' (s u x y) : ⟪y, Cr s u x⟫ = ⟪An s u y, x⟫ := by rw [real_inner_comm, ic, real_inner_comm]
theorem aa (s t u w x) : An s u (An t w x) = -An t w (An s u x) := Fock.destroy_destroy ..
theorem dl_eq (i j) : dl i j = if i = j then 1 else 0 := rfl
theorem dl_comm (i j) : dl i j = dl j i := by simp [dl, eq_comm]
theorem ac (s t u w x) : An s u (Cr t w x) = (dl s t * So u w) • x - Cr t w (An s u x) := by
  rw [dl_eq, boole_mul, So_eq]; /-> ⊢ ((An s) u) (((Cr t) w) x) = (if s = t then ∫ (x : Space), u.f x * w.f x else 0) • x - ((Cr t) w) (((An s) u) x) -/ exact Fock.destroy_create s t x u.ra w.ra
attribute [irreducible] An Cr
macro "car" : tactic => `(tactic| simp only [ic, ic', ac, map_sub, map_add, map_smul, map_neg, inner_sub_left, inner_sub_right, inner_add_left, inner_add_right,
  real_inner_smul_left, real_inner_smul_right, inner_neg_left, inner_neg_right])
def ON (M : ℕ) (φ : ℕ → TS) : Prop := ∀ a < M, ∀ b < M, So (φ a) (φ b) = dl a b

theorem an_le (s t u w x) : ⟪An s u x - An t w x, An s u x - An t w x⟫ ≤ (So u u + So w w - dl s t * (So u w + So w u)) * ⟪x, x⟫ := by
  have := real_inner_self_nonneg (x := Cr s u x - Cr t w x)
  --> this : 0 ≤ ⟪((Cr s) u) x - ((Cr t) w) x, ((Cr s) u) x - ((Cr t) w) x⟫
  revert this; car; rw [dl_comm t s]; simp only [dl_eq s s, dl_eq t t, if_true]; intro h; /-> h : 0 ≤ 1 * (So u) u * ⟪x, x⟫ - ⟪((An s) u) x, ((An s) u) x⟫ - (dl s t * (So u) w * ⟪x, x⟫ - ⟪((An s) u) x, ((An t) w) x⟫) - (dl s t * (So w) u * ⟪x, x⟫ - ⟪((An t) w) x, ((An s) u) x⟫ - (1 * (So w) w * ⟪x, x⟫ - ⟪((An t) w) x, ((An t) w) x⟫))  ⊢ ⟪((An s) u) x, ((An s) u) x⟫ - ⟪((An t) w) x, ((An s) u) x⟫ - (⟪((An s) u) x, ((An t) w) x⟫ - ⟪((An t) w) x, ((An t) w) x⟫) ≤ … -/ linarith
theorem cs_le {ι} (s : Finset ι) (x : ι → Fock) (p : ι → ℝ) (hp : ∀ a ∈ s, 0 < p a) (h1 : ∑ a ∈ s, p a ≤ 1) :
    ⟪∑ a ∈ s, x a, ∑ a ∈ s, x a⟫ ≤ ∑ a ∈ s, ⟪x a, x a⟫ / p a := by
  have (y : Fock) : ∑ a ∈ s, (2 * ⟪x a, y⟫ - p a * ⟪y, y⟫) ≤ ∑ a ∈ s, ⟪x a, x a⟫ / p a := sum_le_sum fun a ha => by
    --> y : Fock;  a : ι;  ha : a ∈ s  ⊢ 2 * ⟪x a, y⟫ - p a * ⟪y, y⟫ ≤ ⟪x a, x a⟫ / p a
    have := real_inner_self_nonneg (x := x a - p a • y)
    --> this : 0 ≤ ⟪x a - p a • y, x a - p a • y⟫
    revert this; car; rw [le_div_iff₀ (hp a ha), real_inner_comm y (x a)]; intro h; /-> h : 0 ≤ ⟪x a, x a⟫ - p a * ⟪y, x a⟫ - (p a * ⟪y, x a⟫ - p a * (p a * ⟪y, y⟫))  ⊢ (2 * ⟪y, x a⟫ - p a * ⟪y, y⟫) * p a ≤ ⟪x a, x a⟫ -/ linarith
  have := this (∑ a ∈ s, x a)
  --> this : ∑ a ∈ s, (2 * ⟪x a, ∑ a ∈ s, x a⟫ - p a * ⟪∑ a ∈ s, x a, ∑ a ∈ s, x a⟫) ≤ ∑ a ∈ s, ⟪x a, x a⟫ / p a
  rw [sum_sub_distrib, ← mul_sum, ← sum_inner, ← sum_mul] at this
  --> this : 2 * ⟪∑ i ∈ s, x i, ∑ a ∈ s, x a⟫ - (∑ i ∈ s, p i) * ⟪∑ a ∈ s, x a, ∑ a ∈ s, x a⟫ ≤ ∑ a ∈ s, ⟪x a, x a⟫ / p a
  nlinarith [real_inner_self_nonneg (x := ∑ a ∈ s, x a)]

section
variable {ι : Type} [DecidableEq ι] (O : Finset ι) (σ : ι → ℕ) (φ : ι → TS) (y : ι → ι → TS) (Ψ : Fock)
  (on : ∀ a ∈ O, ∀ b ∈ O, dl (σ a) (σ b) * So (φ a) (φ b) = if a = b then 1 else 0)
local notation "𝐚" a:max => An (σ a) (φ a)
local notation "𝐜" a:max => Cr (σ a) (φ a)
include on
theorem t2_comm (w : ι → ι → Fock) :
    ⟪∑ a ∈ O, ∑ b ∈ O, (𝐜 a) ((𝐜 b) (w a b)), ∑ a ∈ O, ∑ b ∈ O, (𝐜 a) ((𝐜 b) (w a b))⟫ ≤
    ∑ a ∈ O, ∑ b ∈ O, ∑ c ∈ O, ∑ d ∈ O, ⟪(𝐚 b) ((𝐚 a) (w c d)), (𝐚 d) ((𝐚 c) (w a b))⟫ +
    ∑ a ∈ O, ⟪∑ b ∈ O, (𝐜 b) (w a b - w b a), ∑ b ∈ O, (𝐜 b) (w a b - w b a)⟫ := by
  have P (a) (ha : a ∈ O) (b) (hb : b ∈ O) (c) (hc : c ∈ O) (d) (hd : d ∈ O) (u v : Fock) :
      ⟪(𝐜 a) ((𝐜 b) u), (𝐜 c) ((𝐜 d) v)⟫ = ⟪(𝐚 b) ((𝐚 a) v), (𝐚 d) ((𝐚 c) u)⟫ +
      (if a = c then 1 else 0) * ⟪(𝐜 b) u, (𝐜 d) v⟫ + (if b = d then 1 else 0) * ⟪(𝐜 a) u, (𝐜 c) v⟫ -
      (if a = d then 1 else 0) * ⟪(𝐜 b) u, (𝐜 c) v⟫ - (if b = c then 1 else 0) * ⟪(𝐜 a) u, (𝐜 d) v⟫ -
      (if a = c then 1 else 0) * ((if b = d then 1 else 0) * ⟪u, v⟫) + (if b = c then 1 else 0) * ((if a = d then 1 else 0) * ⟪u, v⟫) := by
    simp only [ic]; car; rw [on a ha c hc, on a ha d hd, on b hb c hc, on b hb d hd, real_inner_comm ((𝐚 b) ((𝐚 a) v))]; ring
  have N : 0 ≤ ∑ a ∈ O, ∑ b ∈ O, ⟪w a b - w b a, w a b - w b a⟫ := sum_nonneg fun _ _ => sum_nonneg fun _ _ => real_inner_self_nonneg
  simp only [sum_inner]; simp only [inner_sum]
  --> ⊢ ∑ x ∈ O, ∑ x_1 ∈ O, ∑ x_2 ∈ O, ∑ i ∈ O, ⟪((Cr (σ x)) (φ x)) (((Cr (σ x_1)) (φ x_1)) (w x x_1)), ((Cr (σ x_2)) (φ x_2)) (((Cr (σ i)) (φ i)) (w x_2 i))⟫ ≤ … + ∑ x ∈ O, ∑ x_1 ∈ O, ∑ i ∈ O, ⟪((Cr (σ x_1)) (φ x_1)) (w x x_1 - w x_1 x), ((Cr (σ i)) (φ i)) (w x i - w i x)⟫
  rw [scong fun a ha => scong fun b hb => scong fun c hc => scong fun d hd => P a ha b hb c hc d hd _ _]
  simp +contextual only [map_sub, inner_sub_left, inner_sub_right, sum_add_distrib, sum_sub_distrib, boole_mul, sum_ite_irrel, sum_const_zero, sum_ite_eq, if_true] at N ⊢
  --> N : 0 ≤ ∑ x ∈ O, ∑ x_1 ∈ O, ⟪w x x_1, w x x_1⟫ - ∑ x ∈ O, ∑ x_1 ∈ O, ⟪w x_1 x, w x x_1⟫ - (∑ x ∈ O, ∑ x_1 ∈ O, ⟪w x x_1, w x_1 x⟫ - ∑ x ∈ O, ∑ x_1 ∈ O, ⟪w x_1 x, w x_1 x⟫)
  --> ⊢ (long)
  linarith [sum_comm (s := O) (t := O) (f := fun a b => ⟪w a b, w a b⟫), sum_comm (s := O) (t := O) (f := fun a b => ⟪w a b, w b a⟫),
    sum_comm (s := O) (t := O) (f := fun a b => ∑ c ∈ O, ⟪(𝐜 a) (w a b), (𝐜 c) (w c b)⟫),
    sum_comm (s := O) (t := O) (f := fun a b => ∑ c ∈ O, ⟪(𝐜 a) (w a b), (𝐜 c) (w b c)⟫)]

theorem t2_modes (n1 : ⟪Ψ, Ψ⟫ = 1) (p : ι → ι → ℝ) (hp : ∀ a ∈ O, ∀ b ∈ O, 0 < p a b) (h1 : ∀ a ∈ O, ∑ b ∈ O, p a b ≤ 1) (Z : Fock)
    (hZ : Z = ∑ a ∈ O, ∑ b ∈ O, Cr (σ b) (y a b) ((𝐚 b) ((𝐚 a) Ψ)) -
      ∑ a ∈ O, (∑ b ∈ O, (So (y a b) (φ b) - dl (σ a) (σ b) * So (y b a) (φ b))) • (𝐚 a) Ψ) :
    ⟪Z, Z⟫ ≤ ∑ a ∈ O, ∑ b ∈ O, ∑ c ∈ O, ∑ d ∈ O, dl (σ b) (σ d) * So (y a b) (y c d) * ⟪(𝐚 b) ((𝐚 a) Ψ), (𝐚 d) ((𝐚 c) Ψ)⟫ +
      ∑ a ∈ O, ∑ b ∈ O, (So (y a b) (y a b) + So (y b a) (y b a) - dl (σ b) (σ a) * (So (y a b) (y b a) + So (y b a) (y a b))) * ⟪(𝐜 b) Ψ, (𝐜 b) Ψ⟫ / p a b := by
  obtain ⟨t, ht⟩ : ∃ t : ι → ℝ, ∀ a, ∑ b ∈ O, (So (y a b) (φ b) - dl (σ a) (σ b) * So (y b a) (φ b)) = t a := ⟨_, fun _ => rfl⟩
  obtain ⟨w, hw⟩ : ∃ w : ι → ι → Fock, ∀ a b, An (σ b) (y a b) Ψ = w a b := ⟨_, fun _ _ => rfl⟩
  obtain ⟨W, hW⟩ : ∃ W : ι → Fock, ∀ a, ∑ b ∈ O, (𝐜 b) (w a b - w b a) = W a := ⟨_, fun _ => rfl⟩
  have A := t2_comm O σ φ on w
  --> A : ⟪∑ a ∈ O, ∑ b ∈ O, ((Cr (σ a)) (φ a)) (((Cr (σ b)) (φ b)) (w a b)), ∑ a ∈ O, ∑ b ∈ O, ((Cr (σ a)) (φ a)) (((Cr (σ b)) (φ b)) (w a b))⟫ ≤ ∑ a ∈ O, ∑ b ∈ O, ∑ c ∈ O, ∑ d ∈ O, ⟪((An (σ b)) (φ b)) (((An (σ a)) (φ a)) (w c d)), ((An (σ d)) (φ d)) (((An (σ c)) (φ c)) (w a b))⟫ + ∑ a ∈ O, ⟪∑ b ∈ O, ((Cr (σ b)) (φ b)) (w a b - w b a), ∑ b ∈ O, ((Cr (σ b)) (φ b)) (w a b - w b a)⟫
  simp only [ht] at hZ; simp only [hW] at A
  --> hZ : Z = … - ∑ x ∈ O, t x • ((An (σ x)) (φ x)) Ψ;  A : … ≤ … + ∑ x ∈ O, ⟪W x, W x⟫
  generalize hT : ∑ a ∈ O, ∑ b ∈ O, Cr (σ b) (y a b) ((𝐚 b) ((𝐚 a) Ψ)) = T at hZ
  --> T : Fock;  hT : ∑ a ∈ O, ∑ b ∈ O, ((Cr (σ b)) (y a b)) (((An (σ b)) (φ b)) (((An (σ a)) (φ a)) Ψ)) = T
  --> hZ : Z = T - ∑ x ∈ O, t x • ((An (σ x)) (φ x)) Ψ
  generalize hD : ∑ a ∈ O, ∑ b ∈ O, (𝐜 a) ((𝐜 b) (w a b)) = D at A
  --> D : Fock;  hD : ∑ a ∈ O, ∑ b ∈ O, ((Cr (σ a)) (φ a)) (((Cr (σ b)) (φ b)) (w a b)) = D;  A : ⟪D, D⟫ ≤ …
  have mv (a b c x) := aa (σ b) (σ c) (y a b) (φ c) x
  --> mv : ∀ (a b c : ι) (x : Fock), ((An (σ b)) (y a b)) (((An (σ c)) (φ c)) x) = -((An (σ c)) (φ c)) (((An (σ b)) (y a b)) x)
  have B : ⟪T, T⟫ = ∑ a ∈ O, ∑ b ∈ O, ∑ c ∈ O, ∑ d ∈ O, (dl (σ b) (σ d) * So (y a b) (y c d) * ⟪(𝐚 b) ((𝐚 a) Ψ), (𝐚 d) ((𝐚 c) Ψ)⟫ -
      ⟪(𝐚 b) ((𝐚 a) (w c d)), (𝐚 d) ((𝐚 c) (w a b))⟫) := by
    rw [← hT]; simp only [sum_inner]; simp only [inner_sum]; sc a ha; sc b hb; sc c hc; sc d hd
    --> a : ι;  ha : a ∈ O;  b : ι;  hb : b ∈ O;  c : ι;  hc : c ∈ O;  d : ι;  hd : d ∈ O
    --> ⊢ ⟪((Cr (σ b)) (y a b)) (((An (σ b)) (φ b)) (((An (σ a)) (φ a)) Ψ)), ((Cr (σ d)) (y c d)) (((An (σ d)) (φ d)) (((An (σ c)) (φ c)) Ψ))⟫ = … - …
    rw [ic, ac, inner_sub_right, real_inner_smul_right, ic']; /-> ⊢ … - ⟪((An (σ d)) (y c d)) (((An (σ b)) (φ b)) (((An (σ a)) (φ a)) Ψ)), ((An (σ b)) (y a b)) (((An (σ d)) (φ d)) (((An (σ c)) (φ c)) Ψ))⟫ = dl (σ b) (σ d) * (So (y a b)) (y c d) * ⟪((An (σ b)) (φ b)) (((An (σ a)) (φ a)) Ψ), ((An (σ d)) (φ d)) (((An (σ c)) (φ c)) Ψ)⟫ - … -/ simp only [mv, map_neg, neg_neg, hw]
  have C (c) (hc : c ∈ O) : ⟪T, (𝐚 c) Ψ⟫ + ⟪D, (𝐜 c) Ψ⟫ = ⟪W c, Ψ⟫ := by
    trans ∑ a ∈ O, ∑ b ∈ O, ((if a = c then 1 else 0) * ⟪(𝐜 b) (w a b), Ψ⟫ - (if b = c then 1 else 0) * ⟪(𝐜 a) (w a b), Ψ⟫)
    --> ⊢ … = ∑ a ∈ O, ∑ b ∈ O, ((if a = c then 1 else 0) * ⟪((Cr (σ b)) (φ b)) (w a b), Ψ⟫ - (if b = c then 1 else 0) * ⟪((Cr (σ a)) (φ a)) (w a b), Ψ⟫)
    · simp only [← hT, ← hD, sum_inner, ← sum_add_distrib]; sc a ha; sc b hb
      --> a : ι;  ha : a ∈ O;  b : ι;  hb : b ∈ O
      --> ⊢ ⟪((Cr (σ b)) (y a b)) (((An (σ b)) (φ b)) (((An (σ a)) (φ a)) Ψ)), ((An (σ c)) (φ c)) Ψ⟫ + ⟪((Cr (σ a)) (φ a)) (((Cr (σ b)) (φ b)) (w a b)), ((Cr (σ c)) (φ c)) Ψ⟫ = … - …
      simp only [ic, mv, hw]; car; rw [on a ha c hc, on b hb c hc, real_inner_comm ((𝐚 c) _)]; /-> ⊢ -⟪((An (σ c)) (φ c)) (w a b), ((An (σ b)) (φ b)) (((An (σ a)) (φ a)) Ψ)⟫ + ((if a = c then 1 else 0) * ⟪w a b, ((An (σ b)) (φ b)) Ψ⟫ - ((if b = c then 1 else 0) * ⟪w a b, ((An (σ a)) (φ a)) Ψ⟫ - ⟪((An (σ c)) (φ c)) (w a b), ((An (σ b)) (φ b)) (((An (σ a)) (φ a)) Ψ)⟫)) = (if a = c then 1 else 0) * ⟪w a b, ((An (σ b)) (φ b)) Ψ⟫ - (if b = c then 1 else 0) * ⟪w a b, ((An (σ a)) (φ a)) Ψ⟫ -/ ring
    --> ⊢ ∑ a ∈ O, ∑ b ∈ O, ((if a = c then 1 else 0) * ⟪((Cr (σ b)) (φ b)) (w a b), Ψ⟫ - (if b = c then 1 else 0) * ⟪((Cr (σ a)) (φ a)) (w a b), Ψ⟫) = ⟪W c, Ψ⟫
    · simp [← hW, sum_inner, inner_sub_left, hc]
  have E (a) (ha : a ∈ O) (b) (hb : b ∈ O) : ⟪(𝐚 a) Ψ, (𝐚 b) Ψ⟫ + ⟪(𝐜 a) Ψ, (𝐜 b) Ψ⟫ = if a = b then 1 else 0 := by
    rw [ic]; car; rw [on a ha b hb, n1, real_inner_comm]; /-> ⊢ ⟪((An (σ b)) (φ b)) Ψ, ((An (σ a)) (φ a)) Ψ⟫ + ((if a = b then 1 else 0) * 1 - ⟪((An (σ b)) (φ b)) Ψ, ((An (σ a)) (φ a)) Ψ⟫) = if a = b then 1 else 0 -/ ring
  have F : ⟪∑ a ∈ O, t a • (𝐚 a) Ψ, ∑ a ∈ O, t a • (𝐚 a) Ψ⟫ + ⟪∑ a ∈ O, t a • (𝐜 a) Ψ, ∑ a ∈ O, t a • (𝐜 a) Ψ⟫ = ∑ a ∈ O, t a * t a := by
    simp +contextual only [isum, ← sum_add_distrib, ← mul_add, E, mul_boole, sum_ite_eq, if_true]
  have G : ⟪T, ∑ a ∈ O, t a • (𝐚 a) Ψ⟫ + ⟪D, ∑ a ∈ O, t a • (𝐜 a) Ψ⟫ = ∑ a ∈ O, t a * ⟪W a, Ψ⟫ := by
    simp +contextual only [inner_sum, real_inner_smul_right, ← sum_add_distrib, ← mul_add, C]
  have H := real_inner_self_nonneg (x := D - ∑ a ∈ O, t a • (𝐜 a) Ψ)
  --> H : 0 ≤ ⟪D - ∑ a ∈ O, t a • ((Cr (σ a)) (φ a)) Ψ, D - ∑ a ∈ O, t a • ((Cr (σ a)) (φ a)) Ψ⟫
  have I : ∑ a ∈ O, ⟪W a - t a • Ψ, W a - t a • Ψ⟫ ≤ ∑ a ∈ O, ∑ b ∈ O, (So (y a b) (y a b) + So (y b a) (y b a) - dl (σ b) (σ a) * (So (y a b) (y b a) + So (y b a) (y a b))) * ⟪(𝐜 b) Ψ, (𝐜 b) Ψ⟫ / p a b := by
    sle a ha
    --> a : ι;  ha : a ∈ O  ⊢ ⟪W a - t a • Ψ, W a - t a • Ψ⟫ ≤ …
    have : W a - t a • Ψ = -∑ b ∈ O, (An (σ b) (y a b) ((𝐜 b) Ψ) - An (σ a) (y b a) ((𝐜 b) Ψ)) := by
      rw [← hW, ← ht, sum_smul, ← sum_sub_distrib, ← sum_neg_distrib]; sc b hb
      --> b : ι;  hb : b ∈ O
      --> ⊢ ((Cr (σ b)) (φ b)) (w a b - w b a) - ((So (y a b)) (φ b) - dl (σ a) (σ b) * (So (y b a)) (φ b)) • Ψ = -…
      simp only [ac, hw, map_sub, dl_eq (σ b) (σ b), if_true]; /-> ⊢ ((Cr (σ b)) (φ b)) (w a b) - ((Cr (σ b)) (φ b)) (w b a) - … = -((1 * (So (y a b)) (φ b)) • Ψ - ((Cr (σ b)) (φ b)) (w a b) - ((dl (σ a) (σ b) * (So (y b a)) (φ b)) • Ψ - ((Cr (σ b)) (φ b)) (w b a))) -/ module
    rw [this, inner_neg_neg]
    --> ⊢ ⟪∑ b ∈ O, (((An (σ b)) (y a b)) (((Cr (σ b)) (φ b)) Ψ) - ((An (σ a)) (y b a)) (((Cr (σ b)) (φ b)) Ψ)), ∑ b ∈ O, (((An (σ b)) (y a b)) (((Cr (σ b)) (φ b)) Ψ) - ((An (σ a)) (y b a)) (((Cr (σ b)) (φ b)) Ψ))⟫ ≤ …
    exact (cs_le O _ (p a) (hp a ha) (h1 a ha)).trans (sum_le_sum fun b hb => div_le_div_of_nonneg_right (an_le ..) (hp a ha b hb).le)
  simp only [real_inner_sub_sub_self, real_inner_smul_left, real_inner_smul_right, n1, mul_one, sum_add_distrib, sum_sub_distrib] at I H B
  --> I : ∑ x ∈ O, ⟪W x, W x⟫ - ∑ x ∈ O, 2 * (t x * ⟪W x, Ψ⟫) + ∑ x ∈ O, t x * t x ≤ …
  --> H : 0 ≤ ⟪D, D⟫ - 2 * ⟪D, ∑ a ∈ O, t a • ((Cr (σ a)) (φ a)) Ψ⟫ + ⟪∑ a ∈ O, t a • ((Cr (σ a)) (φ a)) Ψ, ∑ a ∈ O, t a • ((Cr (σ a)) (φ a)) Ψ⟫
  --> B : ⟪T, T⟫ = ∑ x ∈ O, ∑ x_1 ∈ O, ∑ x_2 ∈ O, ∑ x_3 ∈ O, dl (σ x_1) (σ x_3) * (So (y x x_1)) (y x_2 x_3) * ⟪((An (σ x_1)) (φ x_1)) (((An (σ x)) (φ x)) Ψ), ((An (σ x_3)) (φ x_3)) (((An (σ x_2)) (φ x_2)) Ψ)⟫ - ∑ x ∈ O, ∑ x_1 ∈ O, ∑ x_2 ∈ O, ∑ x_3 ∈ O, ⟪((An (σ x_1)) (φ x_1)) (((An (σ x)) (φ x)) (w x_2 x_3)), ((An (σ x_3)) (φ x_3)) (((An (σ x_2)) (φ x_2)) (w x x_1))⟫
  rw [← mul_sum _ _ (2:ℝ)] at I
  --> I : ∑ x ∈ O, ⟪W x, W x⟫ - 2 * ∑ i ∈ O, t i * ⟪W i, Ψ⟫ + ∑ x ∈ O, t x * t x ≤ …
  rw [hZ, real_inner_sub_sub_self]; /-> ⊢ ⟪T, T⟫ - 2 * ⟪T, ∑ x ∈ O, t x • ((An (σ x)) (φ x)) Ψ⟫ + ⟪∑ x ∈ O, t x • ((An (σ x)) (φ x)) Ψ, ∑ x ∈ O, t x • ((An (σ x)) (φ x)) Ψ⟫ ≤ … -/ linarith
end

abbrev T2 := TensorProduct ℝ TS TS
instance acT2 : AddCommGroup T2 := inferInstance
def tp : TS →ₗ[ℝ] TS →ₗ[ℝ] T2 := TensorProduct.mk ℝ TS TS
@[elab_as_elim] theorem T2.ind {P : T2 → Prop} (F : T2) (t : ∀ u w, P (tp u w)) (ad : ∀ x y, P x → P y → P (x + y)) : P F :=
  TensorProduct.induction_on F (by simpa using t 0 0) t ad
variable (Ψ : Fock)
def an2 (s t : ℕ) : T2 →ₗ[ℝ] Fock := TensorProduct.lift (LinearMap.mk₂ ℝ (fun u w => An t w (An s u Ψ)) (by simp) (by simp) (by simp) (by simp))
theorem an2_tp (s t u w) : an2 Ψ s t (tp u w) = An t w (An s u Ψ) := rfl
def g1 : BF TS := mkB (fun u w => ∑ s ∈ range 2, ⟪An s u Ψ, An s w Ψ⟫) (by simp [real_inner_comm])
  (by simp [inner_add_left, sum_add_distrib]) (by simp [real_inner_smul_left, mul_sum])
def g2 : BF T2 := mkB (fun u w => ∑ s ∈ range 2, ∑ t ∈ range 2, ⟪an2 Ψ s t u, an2 Ψ s t w⟫) (by simp [real_inner_comm])
  (by simp [inner_add_left, sum_add_distrib]) (by simp [real_inner_smul_left, mul_sum])
theorem g1_eq (u w) : g1 Ψ u w = ∑ s ∈ range 2, ⟪An s u Ψ, An s w Ψ⟫ := rfl
theorem g2_eq (u w) : g2 Ψ u w = ∑ s ∈ range 2, ∑ t ∈ range 2, ⟪an2 Ψ s t u, an2 Ψ s t w⟫ := rfl
attribute [irreducible] g1 g2 an2
theorem g1_comm (u w) : g1 Ψ u w = g1 Ψ w u := by simp [g1_eq, real_inner_comm]
theorem g2_comm (u w) : g2 Ψ u w = g2 Ψ w u := by simp [g2_eq, real_inner_comm]
theorem g2_swap (a b c d) : g2 Ψ (tp a b) (tp c d) = g2 Ψ (tp b a) (tp d c) := by
  simp only [g2_eq, an2_tp]; rw [sum_comm]; sc s hs; sc t ht; /-> s : ℕ;  hs : s < 2;  t : ℕ;  ht : t < 2  ⊢ ⟪((An s) b) (((An t) a) Ψ), ((An s) d) (((An t) c) Ψ)⟫ = ⟪((An t) a) (((An s) b) Ψ), ((An t) c) (((An s) d) Ψ)⟫ -/ rw [aa s t, aa s t, inner_neg_neg]
theorem sum2 {A} [AddCommMonoid A] (f : ℕ → A) : ∑ s ∈ range 2, f s = f 0 + f 1 := by simp [sum_range_succ]

def Zop (m : ℕ) (φ : ℕ → TS) (s : ℕ) : (ℕ → ℕ → TS) →ₗ[ℝ] Fock := mkL (fun y => ∑ i ∈ range m, ∑ j ∈ range m,
  (∑ t ∈ range 2, Cr t (y i j) (An t (φ j) (An s (φ i) Ψ)) - (2 * So (y i j) (φ j) - So (y j i) (φ j)) • An s (φ i) Ψ)) fun c d u w => by
    simp only [sum2]; simp only [smul_sum, ← sum_add_distrib]; sc i hi; sc j hj; simp; /-> i : ℕ;  hi : i < m;  j : ℕ;  hj : j < m  ⊢ (long) -/ module
theorem Zop_eq (m φ s y) : Zop Ψ m φ s y = ∑ i ∈ range m, ∑ j ∈ range m,
  (∑ t ∈ range 2, Cr t (y i j) (An t (φ j) (An s (φ i) Ψ)) - (2 * So (y i j) (φ j) - So (y j i) (φ j)) • An s (φ i) Ψ) := rfl
def tcost (m : ℕ) (φ : ℕ → TS) (p q : ℕ → ℕ → ℝ) (G : ℕ → ℕ → ℕ → ℕ → ℝ) : ℝ :=
  ∑ i ∈ range m, ∑ j ∈ range m, (∑ k ∈ range m, ∑ l ∈ range m, g2 Ψ (tp (φ i) (φ j)) (tp (φ k) (φ l)) * G i j k l +
    (2 - g1 Ψ (φ j) (φ j)) * ((1 / p i j + 1 / q i j) * (G i j i j + G j i j i) + -1 / q i j * (G i j j i + G j i i j)))
def Wts (m : ℕ) (p q : ℕ → ℕ → ℝ) : Prop := ∀ i < m, (∀ j < m, 0 < p i j ∧ 0 < q i j) ∧ ∑ j ∈ range m, (p i j + q i j) ≤ 1

theorem t2_spin {m φ p q} (on : ON m φ) (n1 : ⟪Ψ, Ψ⟫ = 1) (hp : Wts m p q) (y) :
    ∑ s ∈ range 2, ⟪Zop Ψ m φ s y, Zop Ψ m φ s y⟫ ≤ tcost Ψ m φ p q fun i j k l => So (y i j) (y k l) := by
  refine (sum_le_sum fun s hs => t2_modes (range m ×ˢ range 2) (·.2) (φ ·.1) (fun a b => if a.2 = s then y a.1 b.1 else 0) Ψ ?_ n1
    (fun a b => if a.2 = b.2 then q a.1 b.1 else p a.1 b.1) ?_ ?_ _ ?_).trans_eq ?_
  --> s : ℕ;  hs : s ∈ range 2
  --> ⊢ ∀ a ∈ range m ×ˢ range 2, ∀ b ∈ range m ×ˢ range 2, dl a.2 b.2 * (So (φ a.1)) (φ b.1) = if a = b then 1 else 0
  · intro a ha b hb; simp only [mem_product, mem_range] at ha hb
    --> a b : ℕ × ℕ;  ha : a.1 < m ∧ a.2 < 2;  hb : b.1 < m ∧ b.2 < 2
    simp [on _ ha.1 _ hb.1, dl, Prod.ext_iff, ite_and]
  --> s : ℕ;  hs : s ∈ range 2
  --> ⊢ ∀ a ∈ range m ×ˢ range 2, ∀ b ∈ range m ×ˢ range 2, 0 < if a.2 = b.2 then q a.1 b.1 else p a.1 b.1
  · intro a ha b hb; simp only [mem_product, mem_range] at ha hb
    --> a b : ℕ × ℕ;  ha : a.1 < m ∧ a.2 < 2;  hb : b.1 < m ∧ b.2 < 2
    have := (hp _ ha.1).1 _ hb.1; /-> this : 0 < p a.1 b.1 ∧ 0 < q a.1 b.1 -/ split <;> tauto
  --> s : ℕ;  hs : s ∈ range 2
  --> ⊢ ∀ a ∈ range m ×ˢ range 2, (∑ b ∈ range m ×ˢ range 2, if a.2 = b.2 then q a.1 b.1 else p a.1 b.1) ≤ 1
  · rintro ⟨i, t⟩ ha; simp only [mem_product, mem_range] at ha
    --> i t : ℕ;  ha : i < m ∧ t < 2
    --> ⊢ (∑ b ∈ range m ×ˢ range 2, if (i, t).2 = b.2 then q (i, t).1 b.1 else p (i, t).1 b.1) ≤ 1
    refine le_of_eq_of_le ?_ (hp _ ha.1).2
    --> ⊢ … = ∑ j ∈ range m, (p i j + q i j)
    rw [sum_product]; sc j hj; have := ha.2; /-> j : ℕ;  hj : j < m;  this : t < 2  ⊢ (∑ y ∈ range 2, if (i, t).2 = (j, y).2 then q (i, t).1 (j, y).1 else p (i, t).1 (j, y).1) = p i j + q i j -/ interval_cases t <;> simp [sum2, add_comm]
  --> s : ℕ;  hs : s ∈ range 2
  --> ⊢ (Zop Ψ m φ s) y = ∑ a ∈ range m ×ˢ range 2, ∑ b ∈ range m ×ˢ range 2, ((Cr b.2) (if a.2 = s then y a.1 b.1 else 0)) (((An b.2) (φ b.1)) (((An a.2) (φ a.1)) Ψ)) - ∑ a ∈ range m ×ˢ range 2, (∑ b ∈ range m ×ˢ range 2, ((So (if a.2 = s then y a.1 b.1 else 0)) (φ b.1) - dl a.2 b.2 * (So (if b.2 = s then y b.1 a.1 else 0)) (φ b.1))) • ((An a.2) (φ a.1)) Ψ
  · have := mr hs
    --> this : s < 2
    simp only [Zop_eq, sum_product, sum2, sum_smul, ← sum_add_distrib, ← sum_sub_distrib]; sc i hi; sc j hj
    --> i : ℕ;  hi : i < m;  j : ℕ;  hj : j < m  ⊢ (long)
    interval_cases s <;> simp [dl] <;> module
  · simp only [tcost, sum_product, sum2, ← sum_add_distrib]; sc i hi; sc j hj
    --> i : ℕ;  hi : i < m;  j : ℕ;  hj : j < m  ⊢ (long)
    simp only [ic]; car; simp only [on j hj j hj, n1, g1_eq, g2_eq, an2_tp, sum2]
    simp [dl, add_mul, sum_add_distrib, mul_comm (So _ _)]; ring

variable {κ : Type}
def quadLif (s : Finset κ) (Γ : κ → κ → ℝ) (h : ∀ z : κ → ℝ, 0 ≤ ∑ a ∈ s, ∑ b ∈ s, Γ a b * (z a * z b)) (sy : ∀ a b, Γ a b = Γ b a) : Lif (κ → ℝ) where
  R q Q := ∃ D : κ → κ → ℝ, (∀ z, q z = ∑ a ∈ s, ∑ b ∈ s, D a b * (z a * z b)) ∧ Q = ∑ a ∈ s, ∑ b ∈ s, D a b * Γ a b
  zero := ⟨0, by simp⟩
  add := by rintro q Q r S ⟨D, a, b⟩ ⟨E, c, d⟩; exact ⟨D + E, by simp [a, b, c, d, add_mul, sum_add_distrib]⟩
  mul := by rintro c q Q ⟨D, a, b⟩; /-> c : ℝ;  q : (κ → ℝ) → ℝ;  Q : ℝ;  D : κ → κ → ℝ;  a : ∀ (z : κ → ℝ), q z = ∑ a ∈ s, ∑ b ∈ s, D a b * (z a * z b);  b : Q = ∑ a ∈ s, ∑ b ∈ s, D a b * Γ a b  ⊢ ∃ D, (∀ (z : κ → ℝ), (fun u => c * q u) z = ∑ a ∈ s, ∑ b ∈ s, D a b * (z a * z b)) ∧ c * Q = ∑ a ∈ s, ∑ b ∈ s, D a b * Γ a b -/ exact ⟨c • D, by simp [a, b, mul_sum, mul_assoc]⟩
  pos := by rintro q Q ⟨D, a, rfl⟩ p; /-> q : (κ → ℝ) → ℝ;  D : κ → κ → ℝ;  a : ∀ (z : κ → ℝ), q z = ∑ a ∈ s, ∑ b ∈ s, D a b * (z a * z b);  p : ∀ (u : κ → ℝ), 0 ≤ q u  ⊢ 0 ≤ ∑ a ∈ s, ∑ b ∈ s, D a b * Γ a b -/ exact schur s D Γ (fun z => a z ▸ p z) h sy

theorem t2_family {m φ p q} (on : ON m φ) (n1 : ⟪Ψ, Ψ⟫ = 1) (hp : Wts m p q) (s : Finset κ) (Γ : κ → κ → ℝ)
    (h : ∀ z : κ → ℝ, 0 ≤ ∑ a ∈ s, ∑ b ∈ s, Γ a b * (z a * z b)) (sy : ∀ a b, Γ a b = Γ b a) (y : κ → ℕ → ℕ → TS) :
    ∑ t ∈ range 2, ∑ a ∈ s, ∑ b ∈ s, ⟪Zop Ψ m φ t (y a), Zop Ψ m φ t (y b)⟫ * Γ a b ≤
      tcost Ψ m φ p q fun i j k l => ∑ a ∈ s, ∑ b ∈ s, So (y a i j) (y b k l) * Γ a b := by
  let L := quadLif s Γ h sy
  let Y (z : κ → ℝ) := ∑ a ∈ s, z a • y a
  have A (i j k l) : L.R (fun z => So (Y z i j) (Y z k l)) (∑ a ∈ s, ∑ b ∈ s, So (y a i j) (y b k l) * Γ a b) :=
    ⟨_, fun z => by simp only [Y, Finset.sum_apply, Pi.smul_apply, bsum, mul_sum]; scr, rfl⟩
  have B (t) : L.R (fun z => ⟪Zop Ψ m φ t (Y z), Zop Ψ m φ t (Y z)⟫) (∑ a ∈ s, ∑ b ∈ s, ⟪Zop Ψ m φ t (y a), Zop Ψ m φ t (y b)⟫ * Γ a b) :=
    ⟨_, fun z => by simp only [Y, map_sum, map_smul, isum]; scr, rfl⟩
  have C : L.R (fun z => tcost Ψ m φ p q fun i j k l => So (Y z i j) (Y z k l)) (tcost Ψ m φ p q fun i j k l => ∑ a ∈ s, ∑ b ∈ s, So (y a i j) (y b k l) * Γ a b) :=
    L.sum _ fun i _ => L.sum _ fun j _ => L.add (L.sum _ fun k _ => L.sum _ fun l _ => L.mul _ (A i j k l))
      (L.mul _ (L.add (L.mul _ (L.add (A i j i j) (A j i j i))) (L.mul _ (L.add (A i j j i) (A j i i j)))))
  linarith [L.pos (L.add C (L.mul (-1) (L.sum (range 2) fun t _ => B t))) fun z => by linarith [t2_spin Ψ on n1 hp (Y z)]]

def Ex (u w : TS) : Fock := ∑ s ∈ range 2, Cr s u (An s w Ψ)
theorem Ex_mean (u w) : ⟪Ψ, Ex Ψ u w⟫ = g1 Ψ u w := by simp only [Ex, inner_sum, ic', g1_eq]
end X
end
end

-- Module St
section
noncomputable section
namespace X
open Finset Numerics QM
structure St where
  ψ : Config 24 → ℝ
  test : Test ψ
  pauli : Pauli 12 ψ
  n1 : ∫ x, ψ x ^ 2 = 1
variable (S : St) {κ : Type}
def St.Ψ : Fock := Fock.embed 12 S.ψ
theorem St.ra : Rapid S.ψ := S.test.trial.rapid
theorem St.norm : ⟪S.Ψ, S.Ψ⟫ = 1 := by
  rw [St.Ψ, Fock.inner_embed S.pauli S.ra S.ra, ← S.n1]; /-> ⊢ ∫ (x : Config 24), S.ψ x * S.ψ x = ∫ (x : Config 24), S.ψ x ^ 2 -/ simp only [sq]
def St.E1 (V : Space → ℝ) : ℝ := ∑ i, ((∫ x, gradSqOf i S.ψ x) / 2 + ∫ x, V (x i) * S.ψ x ^ 2)

def famLif {U J : Type} (t : Finset J) (μ : J → Measure (Config 24)) (u : J → Config 24 → U) : Lif U where
  R q Q := ∃ F : J → ℝ, (∀ i, Integrable (fun x => q (u i x)) (μ i) ∧ ∫ x, q (u i x) ∂μ i = F i) ∧ Q = ∑ i ∈ t, F i
  zero := ⟨0, by simp⟩
  add := by
    rintro q Q r S ⟨F, a, rfl⟩ ⟨G, b, rfl⟩
    --> q r : U → ℝ;  F : J → ℝ
    --> a : ∀ (i : J), Integrable (fun x => q (u i x)) (μ i) ∧ ∫ (x : Config 24), q (u i x) ∂μ i = F i
    --> G : J → ℝ
    --> b : ∀ (i : J), Integrable (fun x => r (u i x)) (μ i) ∧ ∫ (x : Config 24), r (u i x) ∂μ i = G i
    --> ⊢ ∃ F_1, (∀ (i : J), Integrable (fun x => (fun u => q u + r u) (u i x)) (μ i) ∧ ∫ (x : Config 24), (fun u => q u + r u) (u i x) ∂μ i = F_1 i) ∧ ∑ i ∈ t, F i + ∑ i ∈ t, G i = ∑ i ∈ t, F_1 i
    exact ⟨fun i => F i + G i, fun i => ⟨(a i).1.add (b i).1, by rw [integral_add (a i).1 (b i).1, (a i).2, (b i).2]⟩, sum_add_distrib.symm⟩
  mul := by
    --> ⊢ ∀ (c : ℝ) {q : U → ℝ} {Q : ℝ}, (∃ F, (∀ (i : J), Integrable (fun x => q (u i x)) (μ i) ∧ ∫ (x : Config 24), q (u i x) ∂μ i = F i) ∧ Q = ∑ i ∈ t, F i) → ∃ F, (∀ (i : J), Integrable (fun x => (fun u => c * q u) (u i x)) (μ i) ∧ ∫ (x : Config 24), (fun u => c * q u) (u i x) ∂μ i = F i) ∧ c * Q = ∑ i ∈ t, F i
    rintro c q Q ⟨F, a, rfl⟩
    --> c : ℝ;  q : U → ℝ;  F : J → ℝ
    --> a : ∀ (i : J), Integrable (fun x => q (u i x)) (μ i) ∧ ∫ (x : Config 24), q (u i x) ∂μ i = F i
    --> ⊢ ∃ F_1, (∀ (i : J), … ∧ … = F_1 i) ∧ c * ∑ i ∈ t, F i = ∑ i ∈ t, F_1 i
    exact ⟨fun i => c * F i, fun i => ⟨(a i).1.const_mul c, by rw [integral_const_mul, (a i).2]⟩, mul_sum ..⟩
  pos := by rintro q Q ⟨F, a, rfl⟩ p; /-> q : U → ℝ;  F : J → ℝ;  a : ∀ (i : J), Integrable (fun x => q (u i x)) (μ i) ∧ ∫ (x : Config 24), q (u i x) ∂μ i = F i;  p : ∀ (u : U), 0 ≤ q u  ⊢ 0 ≤ ∑ i ∈ t, F i -/ exact sum_nonneg fun i _ => (a i).2 ▸ integral_nonneg fun x => p _

theorem St.one_dual {V : Space → ℝ} (hV : Weight V) (M : ℕ) (η φ : ℕ → TS) (s : Finset κ) (o : κ → TS) (Γ : κ → κ → ℝ)
    (h : ∀ (u : TS) (z : κ → ℝ), 2 * ∑ a ∈ s, So (o a) u * z a - ∑ a ∈ s, ∑ b ∈ s, Γ a b * (z a * z b) ≤
      form₁ V u.f u.f + 2 * ∑ a ∈ range M, So (η a) u * So (φ a) u) (Z : ℕ → κ → Fock) :
    ∑ t ∈ range 2, (2 * ∑ a ∈ s, ⟪An t (o a) S.Ψ, Z t a⟫ - ∑ a ∈ s, ∑ b ∈ s, Γ a b * ⟪Z t a, Z t b⟫) ≤
      S.E1 V + 2 * ∑ a ∈ range M, g1 S.Ψ (η a) (φ a) := by
  simp only [g1_eq]; rw [St.E1, sum_by_spin 12, sum_comm (s := range M), mul_sum, ← sum_add_distrib]; sle t ht
  --> t : ℕ;  ht : t < 2
  --> ⊢ … - … ≤ ∑ i with spin 12 i = t, ((∫ (x : Config 24), gradSqOf i S.ψ x) / 2 + ∫ (x : Config 24), V (x i) * S.ψ x ^ 2) + 2 * ∑ x ∈ range M, ⟪((An t) (η x)) S.Ψ, ((An t) (φ x)) S.Ψ⟫
  let L : Lif TS := famLif {i : Fin 24 | spin 12 i = t} (fun i => (Slice.one i).rest) fun i x => .mk _ ((Slice.one i).test S.test x).trial
  have A (f g : TS) : L.R (fun u => So f u * So g u) ⟪An t f S.Ψ, An t g S.Ψ⟫ :=
    ⟨fun i => (Slice.one i).rdm S.ψ f.f g.f, fun i => by
      --> f g : TS;  i : Fin 24
      --> ⊢ Integrable (fun x => (fun u => (So f) u * (So g) u) ((fun i x => TS.mk (fun y => S.ψ ((Slice.one i).put x y)) ⋯) i x)) ((fun i => (Slice.one i).rest) i) ∧ ∫ (x : Config 24), (fun u => (So f) u * (So g) u) ((fun i x => TS.mk (fun y => S.ψ ((Slice.one i).put x y)) ⋯) i x) ∂(fun i => (Slice.one i).rest) i = (fun i => (Slice.one i).rdm S.ψ f.f g.f) i
      simp only [So_eq, f_mk]; exact (Slice.one i).lifts_overlaps S.ra (by fun_prop) (by fun_prop), by
      --> f g : TS
      --> ⊢ ⟪((An t) f) S.Ψ, ((An t) g) S.Ψ⟫ = ∑ i with spin 12 i = t, (fun i => (Slice.one i).rdm S.ψ f.f g.f) i
      rw [An_eq, An_eq, St.Ψ, Fock.inner_destroy₁ t S.pauli S.ra f.ra g.ra]; /-> ⊢ spinRdm₁ 12 S.ψ t f.f g.f = ∑ i with spin 12 i = t, (fun i => (Slice.one i).rdm S.ψ f.f g.f) i -/ simp [spinRdm₁]⟩
  refine L.dual s Γ (L.add ⟨_, fun i => ?_, rfl⟩ (L.mul 2 (L.sum _ fun a _ => A _ _))) (fun a b => A _ _) h _
  --> i : Fin 24
  --> ⊢ Integrable (fun x => form₁ V ((fun i x => TS.mk (fun y => S.ψ ((Slice.one i).put x y)) ⋯) i x).f ((fun i x => TS.mk (fun y => S.ψ ((Slice.one i).put x y)) ⋯) i x).f) ((fun i => (Slice.one i).rest) i) ∧ ∫ (x : Config 24), form₁ V ((fun i x => TS.mk (fun y => S.ψ ((Slice.one i).put x y)) ⋯) i x).f ((fun i x => TS.mk (fun y => S.ψ ((Slice.one i).put x y)) ⋯) i x).f ∂(fun i => (Slice.one i).rest) i = … + …
  simp only [form₁_self hV (TS.tr _)]; simp only [f_mk]
  --> ⊢ Integrable (fun x => (∫ (x_1 : Space), gradSq … x_1) / 2 + ∫ (x_1 : Space), V x_1 * S.ψ ((Slice.one i).put x x_1) ^ 2) (Slice.one i).rest ∧ ∫ (x : Config 24), (∫ (x_1 : Space), gradSq … x_1) / 2 + ∫ (x_1 : Space), V x_1 * S.ψ ((Slice.one i).put x x_1) ^ 2 ∂(Slice.one i).rest = …
  have := ((lifts_gradSq S.test i (w := fun _ => 1) (by fun_prop)).div_const 2).add ((Slice.one i).lifts_mean S.ra hV)
  --> this : (Slice.one i).Lifts S.ψ (fun u => (∫ (y : Space), 1 * gradSq u y) / 2 + ∫ (y : Space), V y * u y ^ 2) ((∫ (x : Config 24), 1 * gradSqOf i S.ψ x) / 2 + ∫ (x : Config 24), V ((Slice.one i).get x) * S.ψ x ^ 2)
  simp only [one_mul] at this; /-> this : (Slice.one i).Lifts S.ψ (fun u => (∫ (y : Space), gradSq u y) / 2 + ∫ (y : Space), V y * u y ^ 2) ((∫ (x : Config 24), gradSqOf i S.ψ x) / 2 + …) -/ exact this

theorem St.tail {V : Space → ℝ} (hV : Weight V) (M : ℕ) (η φ : ℕ → TS) (s : Finset κ) (o : κ → TS) (Γ : κ → κ → ℝ)
    (h : ∀ (u : TS) (z : κ → ℝ), 2 * ∑ a ∈ s, So (o a) u * z a - ∑ a ∈ s, ∑ b ∈ s, Γ a b * (z a * z b) ≤
      form₁ V u.f u.f + 2 * ∑ a ∈ range M, So (η a) u * So (φ a) u) (sy : ∀ a b, Γ a b = Γ b a)
    {m p q} (on : ON m φ) (hp : Wts m p q) (y : κ → ℕ → ℕ → TS) :
    0 ≤ S.E1 V + 2 * ∑ a ∈ range M, g1 S.Ψ (η a) (φ a) +
      2 * ∑ i ∈ range m, ∑ j ∈ range m, g2 S.Ψ (∑ a ∈ s, tp (o a) (y a i j)) (tp (φ i) (φ j)) -
      2 * ∑ i ∈ range m, g1 S.Ψ (∑ j ∈ range m, ∑ a ∈ s, (2 * So (y a i j) (φ j) - So (y a j i) (φ j)) • o a) (φ i) +
      tcost S.Ψ m φ p q fun i j k l => ∑ a ∈ s, ∑ b ∈ s, So (y a i j) (y b k l) * Γ a b := by
  have A := S.one_dual hV M η φ s o Γ h fun t a => -Zop S.Ψ m φ t (y a)
  --> A : ∑ t ∈ range 2, (2 * ∑ a ∈ s, ⟪((An t) (o a)) S.Ψ, -(Zop S.Ψ m φ t) (y a)⟫ - ∑ a ∈ s, ∑ b ∈ s, Γ a b * ⟪-(Zop S.Ψ m φ t) (y a), -(Zop S.Ψ m φ t) (y b)⟫) ≤ S.E1 V + 2 * ∑ a ∈ range M, ((g1 S.Ψ) (η a)) (φ a)
  have B := t2_family S.Ψ on S.norm hp s Γ (psd_of_bdd (h 0)) sy y
  --> B : ∑ t ∈ range 2, ∑ a ∈ s, ∑ b ∈ s, ⟪(Zop S.Ψ m φ t) (y a), (Zop S.Ψ m φ t) (y b)⟫ * Γ a b ≤ tcost S.Ψ m φ p q fun i j k l => ∑ a ∈ s, ∑ b ∈ s, (So (y a i j)) (y b k l) * Γ a b
  have C : ∑ t ∈ range 2, ∑ a ∈ s, ⟪An t (o a) S.Ψ, Zop S.Ψ m φ t (y a)⟫ =
      ∑ i ∈ range m, ∑ j ∈ range m, g2 S.Ψ (∑ a ∈ s, tp (o a) (y a i j)) (tp (φ i) (φ j)) -
      ∑ i ∈ range m, g1 S.Ψ (∑ j ∈ range m, ∑ a ∈ s, (2 * So (y a i j) (φ j) - So (y a j i) (φ j)) • o a) (φ i) := by
    simp only [map_sum, LinearMap.sum_apply, ← sum_sub_distrib]; rw [sum_comm_cycle]
    --> ⊢ … = ∑ z ∈ s, ∑ x ∈ range m, ∑ y_1 ∈ range m, (((g2 S.Ψ) ((tp (o z)) (y z x y_1))) ((tp (φ x)) (φ y_1)) - ((g1 S.Ψ) ((2 * (So (y z x y_1)) (φ y_1) - (So (y z y_1 x)) (φ y_1)) • o z)) (φ x))
    simp only [Zop_eq, sum2, inner_sum, ← sum_add_distrib]; sc a ha; sc i hi; sc j hj
    --> a : κ;  ha : a ∈ s;  i : ℕ;  hi : i < m;  j : ℕ;  hj : j < m  ⊢ (long)
    simp only [g1_eq, g2_eq, an2_tp, sum2, map_smul, LinearMap.smul_apply]; car; simp only [smul_eq_mul]; ring
  simp only [inner_neg_left, inner_neg_right, neg_neg, sum_neg_distrib, sum_sub_distrib, ← mul_sum, mul_comm (Γ _ _)] at A
  --> A : 2 * -∑ x ∈ range 2, ∑ x_1 ∈ s, ⟪((An x) (o x_1)) S.Ψ, (Zop S.Ψ m φ x) (y x_1)⟫ - ∑ x ∈ range 2, ∑ x_1 ∈ s, ∑ x_2 ∈ s, ⟪(Zop S.Ψ m φ x) (y x_1), (Zop S.Ψ m φ x) (y x_2)⟫ * Γ x_1 x_2 ≤ …
  linarith

def ev : T2 →ₗ[ℝ] Config 2 → ℝ := TensorProduct.lift (LinearMap.mk₂ ℝ (fun (u w : TS) (y : Config 2) => u.f (y 0) * w.f (y 1))
  (by intros; ext; simp; ring) (by intros; ext; simp; ring) (by intros; ext; simp; ring) (by intros; ext; simp; /-> c✝ : ℝ;  m✝ n✝ : TS;  x✝ : Config 2  ⊢ m✝.f (x✝ 0) * (c✝ * n✝.f (x✝ 1)) = c✝ * (m✝.f (x✝ 0) * n✝.f (x✝ 1)) -/ ring))
theorem ev_tp (u w) : ev (tp u w) = fun y => u.f (y 0) * w.f (y 1) := rfl
theorem ev_add (u w) : ev (u + w) = fun y => ev u y + ev w y := map_add ..
theorem ev_ra (F) : Rapid (ev F) := by
  induction F using T2.ind with
  --> u w : TS  ⊢ Rapid (ev ((tp u) w))
  | t u w => exact rapid2 u w
  --> x y : T2;  a : Rapid (ev x);  b : Rapid (ev y)  ⊢ Rapid (ev (x + y))
  | ad x y a b => rw [ev_add]; /-> ⊢ Rapid fun y_1 => ev x y_1 + ev y y_1 -/ exact a.add b
theorem int3 {V F G : Config 2 → ℝ} (a : Weight V) (b : Rapid F) (c : Rapid G) : Integrable fun y => V y * (F y * G y) := by fun_prop
def Ker.P (K : Ker) : BF T2 := mkB (fun F G => ∫ y, K.k ‖y 0 - y 1‖ * (ev F y * ev G y)) (by simp [mul_comm])
  (by intros; simp only [ev_add, add_mul, mul_add]; /-> u✝ v✝ w✝ : T2  ⊢ ∫ (y : Config 2), K.k ‖y 0 - y 1‖ * (ev u✝ y * ev w✝ y) + K.k ‖y 0 - y 1‖ * (ev v✝ y * ev w✝ y) = (∫ (y : Config 2), K.k ‖y 0 - y 1‖ * (ev u✝ y * ev w✝ y)) + ∫ (y : Config 2), K.k ‖y 0 - y 1‖ * (ev v✝ y * ev w✝ y) -/ apply integral_add <;> exact int3 K.w2 (ev_ra _) (ev_ra _))
  (by intros; rw [← integral_const_mul]; congr 1; ext; simp only [map_smul, Pi.smul_apply, smul_eq_mul]; /-> c✝ : ℝ;  u✝ w✝ : T2;  x✝ : Config 2  ⊢ K.k ‖x✝ 0 - x✝ 1‖ * (c✝ * ev u✝ x✝ * ev w✝ x✝) = c✝ * (K.k ‖x✝ 0 - x✝ 1‖ * (ev u✝ x✝ * ev w✝ x✝)) -/ ring)
theorem Ker.P_eq (K : Ker) (F G) : K.P F G = ∫ y, K.k ‖y 0 - y 1‖ * (ev F y * ev G y) := rfl
attribute [irreducible] Ker.P ev
theorem Ker.P_comm (K : Ker) (F G) : K.P F G = K.P G F := by simp [K.P_eq, mul_comm]
theorem Ker.P_tp (K : Ker) (a b c d) : K.P (tp a b) (tp c d) = K.B (ml a c) (ml b d) := by
  simp only [K.P_eq, K.eq, ev_tp, f_ml]; congr 1; ext; /-> x✝ : Config 2  ⊢ K.k ‖x✝ 0 - x✝ 1‖ * (a.f (x✝ 0) * b.f (x✝ 1) * (c.f (x✝ 0) * d.f (x✝ 1))) = K.k ‖x✝ 0 - x✝ 1‖ * (a.f (x✝ 0) * c.f (x✝ 0) * (b.f (x✝ 1) * d.f (x✝ 1))) -/ ring

theorem St.pair (K W : Ker) (h : ∀ r > 0, 0 < K.k r ∧ 1 ≤ K.k r * W.k r) (s : Finset κ) (F Y : κ → T2) :
    2 * ∑ a ∈ s, g2 S.Ψ (F a) (Y a) - ∑ a ∈ s, ∑ b ∈ s, K.P (F a) (F b) * g2 S.Ψ (Y a) (Y b) ≤
      2 * ∑ i, ∑ j ∈ Iio i, ∫ x, W.k ‖x i - x j‖ * S.ψ x ^ 2 := by
  have key (σ τ : ℕ) : 2 * ∑ a ∈ s, ⟪an2 S.Ψ σ τ (F a), an2 S.Ψ σ τ (Y a)⟫ - ∑ a ∈ s, ∑ b ∈ s, K.P (F a) (F b) * ⟪an2 S.Ψ σ τ (Y a), an2 S.Ψ σ τ (Y b)⟫ ≤
      ∑ i : Fin 24 with spin 12 i = σ, ∑ j : Fin 24 with spin 12 j = τ ∧ j ≠ i, ∫ x, W.k ‖x i - x j‖ * S.ψ x ^ 2 := by
    let J := {p : Fin 24 × Fin 24 // p.1 ≠ p.2}
    let sl (p : J) := Slice.several ![p.1.1, p.1.2] (Slice.injective_pair p.2)
    obtain ⟨t, ht⟩ : ∃ t : Finset J, ∀ G : Fin 24 → Fin 24 → ℝ, ∑ i with spin 12 i = σ, ∑ j with spin 12 j = τ ∧ j ≠ i, G i j = ∑ p ∈ t, G p.1.1 p.1.2 := by
      refine ⟨Finset.subtype _ {p | spin 12 p.1 = σ ∧ spin 12 p.2 = τ}, fun G => ?_⟩
      --> G : Fin 24 → Fin 24 → ℝ
      --> ⊢ … = ∑ p ∈ Finset.subtype (fun p => p.1 ≠ p.2) {p | spin 12 p.1 = σ ∧ spin 12 p.2 = τ}, G (↑p).1 (↑p).2
      rw [sum_subtype_eq_sum_filter (fun p : Fin 24 × Fin 24 => G p.1 p.2)]
      --> ⊢ … = ∑ x ∈ … with x.1 ≠ x.2, G x.1 x.2
      refine (sum_finset_product' _ _ _ fun p => ?_).symm
      --> p : Fin 24 × Fin 24
      --> ⊢ p ∈ {x ∈ … | x.1 ≠ x.2} ↔ p.1 ∈ {i | spin 12 i = σ} ∧ p.2 ∈ {j | spin 12 j = τ ∧ j ≠ p.1}
      simp [and_assoc, eq_comm (a := p.1)]
    have : Nonempty {u : Config 2 → ℝ // Rapid u} := ⟨⟨_, ev_ra 0⟩⟩
    let L : Lif {u : Config 2 → ℝ // Rapid u} := famLif t (fun p => (sl p).rest) fun p x => ⟨_, ((sl p).test S.test x).trial.rapid⟩
    have ad (F G) (u : {u : Config 2 → ℝ // Rapid u}) : ∫ y, ev (F + G) y * u.1 y = (∫ y, ev F y * u.1 y) + ∫ y, ev G y * u.1 y := by
      simp only [ev_add, add_mul]; /-> ⊢ ∫ (y : Config 2), ev F y * ↑u y + ev G y * ↑u y = … -/ apply integral_add <;> simpa using int3 (V := fun _ => 1) (by fun_prop) (ev_ra _) u.2
    have A (F G : T2) : L.R (fun u => (∫ y, ev F y * u.1 y) * ∫ y, ev G y * u.1 y) ⟪an2 S.Ψ σ τ F, an2 S.Ψ σ τ G⟫ := by
      induction F using T2.ind with
      --> F : κ → T2;  x y : T2
      --> a : L.R (fun u => (∫ (y : Config 2), ev x y * ↑u y) * ∫ (y : Config 2), ev G y * ↑u y) ⟪(an2 S.Ψ σ τ) x, (an2 S.Ψ σ τ) G⟫
      --> b : L.R (fun u => (∫ (y_1 : Config 2), ev y y_1 * ↑u y_1) * ∫ (y : Config 2), ev G y * ↑u y) ⟪(an2 S.Ψ σ τ) y, (an2 S.Ψ σ τ) G⟫
      --> ⊢ L.R (fun u => (∫ (y_1 : Config 2), ev (x + y) y_1 * ↑u y_1) * ∫ (y : Config 2), ev G y * ↑u y) ⟪(an2 S.Ψ σ τ) (x + y), (an2 S.Ψ σ τ) G⟫
      | ad x y a b => simp only [ad]; /-> ⊢ L.R (fun u => ((∫ (y : Config 2), ev x y * ↑u y) + ∫ (y_1 : Config 2), ev y y_1 * ↑u y_1) * ∫ (y : Config 2), ev G y * ↑u y) … -/ simpa only [map_add, inner_add_left, add_mul] using L.add a b
      --> F : κ → T2;  a b : TS
      --> ⊢ L.R (fun u => (∫ (y : Config 2), ev ((tp a) b) y * ↑u y) * ∫ (y : Config 2), ev G y * ↑u y) ⟪(an2 S.Ψ σ τ) ((tp a) b), (an2 S.Ψ σ τ) G⟫
      | t a b => induction G using T2.ind with
        --> x y : T2
        --> a : L.R (fun u => (∫ (y : Config 2), ev ((tp a✝) b✝) y * ↑u y) * ∫ (y : Config 2), ev x y * ↑u y) ⟪(an2 S.Ψ σ τ) ((tp a✝) b✝), (an2 S.Ψ σ τ) x⟫
        --> b : L.R (fun u => (∫ (y : Config 2), ev ((tp a✝) b✝) y * ↑u y) * ∫ (y_1 : Config 2), ev y y_1 * ↑u y_1) ⟪(an2 S.Ψ σ τ) ((tp a✝) b✝), (an2 S.Ψ σ τ) y⟫
        --> ⊢ L.R (fun u => (∫ (y : Config 2), ev ((tp a✝) b✝) y * ↑u y) * ∫ (y_1 : Config 2), ev (x + y) y_1 * ↑u y_1) ⟪(an2 S.Ψ σ τ) ((tp a✝) b✝), (an2 S.Ψ σ τ) (x + y)⟫
        | ad x y a b => simp only [ad]; /-> ⊢ L.R (fun u => … * ((∫ (y : Config 2), ev x y * ↑u y) + ∫ (y_1 : Config 2), ev y y_1 * ↑u y_1)) … -/ simpa only [map_add, inner_add_right, mul_add] using L.add a b
        | t c d =>
          --> c d : TS
          --> ⊢ L.R (fun u => … * ∫ (y : Config 2), ev ((tp c) d) y * ↑u y) ⟪(an2 S.Ψ σ τ) ((tp a) b), (an2 S.Ψ σ τ) ((tp c) d)⟫
          have w (f : Config 2 → ℝ) (h : Rapid f) : Weight f := by fun_prop
          refine ⟨_, fun p => (sl p).lifts_overlaps S.ra (w _ (ev_ra _)) (w _ (ev_ra _)), ?_⟩
          --> ⊢ ⟪(an2 S.Ψ σ τ) ((tp a) b), (an2 S.Ψ σ τ) ((tp c) d)⟫ = ∑ i ∈ t, (sl i).rdm S.1 (ev ((tp a) b)) (ev ((tp c) d))
          simp only [an2_tp, An_eq, sl, Slice.pair_rdm, ev_tp]
          --> ⊢ ⟪(Fock.destroy τ b.f) ((Fock.destroy σ a.f) S.Ψ), (Fock.destroy τ d.f) ((Fock.destroy σ c.f) S.Ψ)⟫ = ∑ i ∈ t, rdm₂ S.1 (↑i).1 (↑i).2 (fun y => a.f (y 0) * b.f (y 1)) fun y => c.f (y 0) * d.f (y 1)
          rw [St.Ψ, Fock.inner_destroy₂ σ τ S.pauli S.ra a.ra b.ra c.ra d.ra, spinRdm₂, ht]
    refine L.dual s _ (e := fun u => ∫ y, W.k ‖y 0 - y 1‖ * u.1 y ^ 2) ⟨_, fun p => (sl p).lifts_mean S.ra W.w2, ht _⟩ (fun a b => A _ _) (fun u z => ?_) _
    --> u : { u // Rapid u };  z : κ → ℝ
    --> ⊢ 2 * ∑ a ∈ s, (∫ (y : Config 2), ev (F a) y * ↑u y) * z a - ∑ a ∈ s, ∑ b ∈ s, (K.P (F a)) (F b) * (z a * z b) ≤ ∫ (y : Config 2), W.k ‖y 0 - y 1‖ * ↑u y ^ 2
    have i1 (F) : Integrable fun y => ev F y * u.1 y := by simpa using int3 (V := fun _ => 1) (by fun_prop) (ev_ra _) u.2
    have e1 : ∑ a ∈ s, (∫ y, ev (F a) y * u.1 y) * z a = ∫ y, ev (∑ a ∈ s, z a • F a) y * u.1 y := by
      simp only [← integral_mul_const]; rw [← integral_finsetSum _ fun a _ => (i1 _).mul_const _]; congr 1; ext y; simp [sum_mul]; /-> y : Config 2  ⊢ ∑ i ∈ s, ev (F i) y * ↑u y * z i = ∑ i ∈ s, z i * ev (F i) y * ↑u y -/ scr
    have e2 : ∑ a ∈ s, ∑ b ∈ s, K.P (F a) (F b) * (z a * z b) = K.P (∑ a ∈ s, z a • F a) (∑ a ∈ s, z a • F a) := by
      simp only [bsum, mul_sum]; /-> ⊢ ∑ a ∈ s, ∑ b ∈ s, (K.P (F a)) (F b) * (z a * z b) = ∑ x ∈ s, ∑ i ∈ s, z x * (z i * (K.P (F x)) (F i)) -/ scr
    rw [e1, e2]; generalize ∑ a ∈ s, z a • F a = G
    --> G : T2
    --> ⊢ (2 * ∫ (y : Config 2), ev G y * ↑u y) - (K.P G) G ≤ ∫ (y : Config 2), W.k ‖y 0 - y 1‖ * ↑u y ^ 2
    have i2 := int3 K.w2 (ev_ra G) (ev_ra G)
    --> i2 : Integrable (fun y => K.k ‖y 0 - y 1‖ * (ev G y * ev G y)) volume
    rw [K.P_eq, ← integral_const_mul, ← integral_sub ((i1 _).const_mul _) i2]
    --> ⊢ ∫ (a : Config 2), 2 * (ev G a * ↑u a) - K.k ‖a 0 - a 1‖ * (ev G a * ev G a) ≤ …
    refine integral_mono_ae (((i1 _).const_mul _).sub i2) (by simpa only [sq] using int3 W.w2 u.2 u.2) ?_
    --> ⊢ (fun a => …) ≤ᵐ[volume] fun y => W.k ‖y 0 - y 1‖ * ↑u y ^ 2
    filter_upwards [ae_distinct] with y hy
    --> y : Config 2;  hy : ∀ (i j : Fin 2), i ≠ j → y i ≠ y j
    --> ⊢ 2 * (ev G y * ↑u y) - K.k ‖y 0 - y 1‖ * (ev G y * ev G y) ≤ W.k ‖y 0 - y 1‖ * ↑u y ^ 2
    obtain ⟨a, b⟩ := h _ (norm_sub_pos_iff.2 (hy 0 1 (by decide)))
    --> a : 0 < K.k ‖y 0 - y 1‖;  b : 1 ≤ K.k ‖y 0 - y 1‖ * W.k ‖y 0 - y 1‖
    refine le_of_mul_le_mul_left ?_ a
    --> ⊢ K.k ‖y 0 - y 1‖ * (2 * (ev G y * ↑u y) - K.k ‖y 0 - y 1‖ * (ev G y * ev G y)) ≤ K.k ‖y 0 - y 1‖ * (W.k ‖y 0 - y 1‖ * ↑u y ^ 2)
    nlinarith [sq_nonneg (K.k ‖y 0 - y 1‖ * ev G y - u.1 y), mul_le_mul_of_nonneg_right b (sq_nonneg (u.1 y))]
  have B := sum_pairs_by_spin 12 fun i j : Fin 24 => ∫ x, W.k ‖x i - x j‖ * S.ψ x ^ 2
  --> B : ∑ i, ∑ j < i, ((∫ (x : Config 24), W.k ‖x i - x j‖ * S.ψ x ^ 2) + ∫ (x : Config 24), W.k ‖x j - x i‖ * S.ψ x ^ 2) = ∑ s ∈ range 2, ∑ t ∈ range 2, ∑ i with spin 12 i = s, ∑ j with spin 12 j = t ∧ j ≠ i, ∫ (x : Config 24), W.k ‖x i - x j‖ * S.ψ x ^ 2
  have C : ∑ i : Fin 24, ∑ j ∈ Iio i, ∫ x, W.k ‖x j - x i‖ * S.ψ x ^ 2 = ∑ i : Fin 24, ∑ j ∈ Iio i, ∫ x, W.k ‖x i - x j‖ * S.ψ x ^ 2 := by
    sc i hi; sc j hj; congr 1; ext x; /-> i : Fin 24;  hi : i ∈ univ;  j : Fin 24;  hj : j ∈ Iio i;  x : Config 24  ⊢ W.k ‖x j - x i‖ * S.ψ x ^ 2 = W.k ‖x i - x j‖ * S.ψ x ^ 2 -/ rw [norm_sub_rev]
  simp only [g2_eq, sum2, mul_add, sum_add_distrib] at B ⊢
  linarith [key 0 0, key 0 1, key 1 0, key 1 1]

theorem TS.bdd (f : TS) : ∃ C, ∀ y, |f.f y| ≤ C := by simpa using f.ra.decay 0
def St.Nv (f : TS) : Fock := ∑ s ∈ range 2, Fock.number s f.f S.Ψ
theorem St.int {V : Config 24 → ℝ} (h : Weight V) : Integrable fun x => V x * S.ψ x ^ 2 := Energy.integrable h S.test.trial
theorem slow_sum (f : TS) (t : Finset (Fin 24)) : Slow fun x : Config 24 => ∑ i ∈ t, f.f (x i) := by
  obtain ⟨C, h⟩ := f.bdd
  --> C : ℝ;  h : ∀ (y : Space), |f.f y| ≤ C
  have := f.ra.measurable
  --> this : Measurable f.f
  exact .of_bounded (by fun_prop) (∑ i ∈ t, C) fun x => (abs_sum_le_sum_abs _ _).trans (sum_le_sum fun _ _ => h _)
def St.L : Lif (Config 24) where
  R q Q := Weight q ∧ Q = ∫ x, q x * S.ψ x ^ 2
  zero := ⟨by fun_prop, by simp⟩
  add a b := ⟨a.1.add b.1, by simp only [add_mul]; /-> ⊢ Q✝ + S✝ = ∫ (x : Config 24), q✝ x * S.ψ x ^ 2 + r✝ x * S.ψ x ^ 2 -/ rw [integral_add (S.int a.1) (S.int b.1), a.2, b.2]⟩
  mul c q Q a := ⟨by have := a.1; fun_prop, by simp only [mul_assoc, integral_const_mul, a.2]⟩
  pos a p := a.2 ▸ integral_nonneg fun x => mul_nonneg (p x) (sq_nonneg _)
theorem St.emb {F G : Config 24 → ℝ} (a : Slow F) (b : Slow G) :
    S.L.R (fun x => F x * G x) ⟪Fock.embed 12 fun x => F x * S.ψ x, Fock.embed 12 fun x => G x * S.ψ x⟫ ∨ ¬Pauli 12 fun x => F x * S.ψ x := by
  have := S.ra
  --> this : Rapid S.ψ
  refine or_not_of_imp fun p => ⟨by fun_prop, ?_⟩
  --> p : Pauli 12 fun x => F x * S.ψ x  ⊢ … = ∫ (x : Config 24), (fun x => F x * G x) x * S.ψ x ^ 2
  rw [Fock.inner_embed p (by fun_prop) (by fun_prop)]; congr 1; ext; /-> x✝ : Config 24  ⊢ F x✝ * S.ψ x✝ * (G x✝ * S.ψ x✝) = (fun x => F x * G x) x✝ * S.ψ x✝ ^ 2 -/ ring
theorem St.Nv_emb (f : TS) {G : Config 24 → ℝ} (b : Slow G) :
    S.L.R (fun x => (∑ i, f.f (x i)) * G x) ⟪S.Nv f, Fock.embed 12 fun x => G x * S.ψ x⟫ := by
  obtain ⟨C, h⟩ := f.bdd
  --> C : ℝ;  h : ∀ (y : Space), |f.f y| ≤ C
  simp only [St.Nv, St.Ψ, Fock.number_embed _ S.ra f.ra.measurable h, sum_inner]
  --> ⊢ S.L.R (fun x => (∑ i, f.f (x i)) * G x) (∑ i ∈ range 2, ⟪Fock.embed 12 fun x => (∑ i with spin 12 i = i, f.f (x i)) * S.ψ x, Fock.embed 12 fun x => G x * S.ψ x⟫)
  conv => arg 2; ext x; rw [sum_by_spin 12, sum_mul]
  --> ⊢ S.L.R (fun x => ∑ i ∈ range 2, (∑ i with spin 12 i = i, f.f (x i)) * G x) …
  refine S.L.sum _ fun s _ => (S.emb (slow_sum f _) b).resolve_right (not_not.2 fun i j ne same x => ?_)
  --> s : ℕ;  x✝ : s ∈ range 2;  i j : Fin 24;  ne : i ≠ j;  same : ↑i < 12 ↔ ↑j < 12;  x : Fin 24 → Space
  --> ⊢ (fun x => (∑ i with spin 12 i = s, f.f (x i)) * S.ψ x) (x ∘ ⇑(Equiv.swap i j)) = -(fun x => (∑ i with spin 12 i = s, f.f (x i)) * S.ψ x) x
  dsimp only; rw [S.pauli i j ne same, mul_neg]; congr 2
  --> ⊢ ∑ i_1 with spin 12 i_1 = s, f.f ((x ∘ ⇑(Equiv.swap i j)) i_1) = ∑ i with spin 12 i = s, f.f (x i)
  refine sum_equiv (Equiv.swap i j) (fun k => ?_) fun _ _ => rfl
  --> k : Fin 24  ⊢ k ∈ {i | spin 12 i = s} ↔ (Equiv.swap i j) k ∈ {i | spin 12 i = s}
  simp only [mem_filter_univ, spin, Equiv.swap_apply_def]; /-> ⊢ k ∈ {i | (if ↑i < 12 then 0 else 1) = s} ↔ (if k = i then j else if k = j then i else k) ∈ {i | (if ↑i < 12 then 0 else 1) = s} -/ grind
theorem St.Nv_Nv (f g : TS) : S.L.R (fun x => (∑ i, f.f (x i)) * ∑ i, g.f (x i)) ⟪S.Nv f, S.Nv g⟫ := by
  obtain ⟨C, h⟩ := g.bdd
  --> C : ℝ;  h : ∀ (y : Space), |g.f y| ≤ C
  rw [St.Nv.eq_1 S g]; simp only [St.Ψ, Fock.number_embed _ S.ra g.ra.measurable h, inner_sum]
  --> ⊢ S.L.R … (∑ i ∈ range 2, ⟪S.Nv f, Fock.embed 12 fun x => (∑ i with spin 12 i = i, g.f (x i)) * S.ψ x⟫)
  conv => arg 2; ext x; rw [sum_by_spin 12 fun i => g.f (x i), mul_sum]
  --> ⊢ S.L.R (fun x => ∑ i ∈ range 2, (∑ i, f.f (x i)) * ∑ i with spin 12 i = i, g.f (x i)) …
  exact S.L.sum _ fun s _ => S.Nv_emb f (slow_sum g _)
theorem St.Nv_one (f : TS) : S.L.R (fun x => ∑ i, f.f (x i)) ⟪S.Nv f, S.Ψ⟫ := by
  simpa only [mul_one, one_mul, St.Ψ] using S.Nv_emb f (G := fun _ => 1) (by fun_prop)
theorem St.Nv_Ex (f a b : TS) : ⟪S.Nv f, Ex S.Ψ a b⟫ - g1 S.Ψ (ml f a) b = ⟪S.Nv f, Ex S.Ψ b a⟫ - g1 S.Ψ (ml f b) a := by
  obtain ⟨C, h⟩ := f.bdd
  --> C : ℝ;  h : ∀ (y : Space), |f.f y| ≤ C
  have e (s t a) : An t a (Fock.number s f.f S.Ψ) = Fock.number s f.f (An t a S.Ψ) + if t = s then An t (ml f a) S.Ψ else 0 := by
    simp only [An_eq, f_ml]; rw [Fock.number_destroy s t _ a.ra f.ra.measurable h]; /-> ⊢ (Fock.destroy t a.f) ((Fock.number s f.f) S.Ψ) = ((Fock.destroy t a.f) ((Fock.number s f.f) S.Ψ) - if t = s then (Fock.destroy t fun y => f.f y * a.f y) S.Ψ else 0) + if t = s then (Fock.destroy t fun x => f.f x * a.f x) S.Ψ else 0 -/ abel
  have k (s t) : ⟪Fock.number s f.f (An t a S.Ψ), An t b S.Ψ⟫ = ⟪Fock.number s f.f (An t b S.Ψ), An t a S.Ψ⟫ := by
    rw [Fock.inner_number s _ _ f.ra.measurable h, real_inner_comm]
  simp [St.Nv, Ex, g1_eq, sum2, inner_add_right, inner_add_left, ic', e, k]; ring

theorem St.onsager (s : Finset κ) (K : κ → κ → ℝ) (f : κ → TS) {e E} (he : S.L.R e E)
    (h : ∀ (x : Config 24) (z : κ → ℝ), 2 * ∑ a ∈ s, (∑ i, (f a).f (x i)) * z a - ∑ a ∈ s, ∑ b ∈ s, K a b * (z a * z b) ≤ e x)
    (M : ℕ) (φ : ℕ → TS) (c : κ → ℝ) (Z : κ → ℕ → ℕ → ℝ) (hZ : ∀ k a b, Z k b a = -Z k a b) :
    2 * ∑ k ∈ s, c k * ⟪S.Nv (f k), S.Ψ⟫ + 2 * ∑ b ∈ range M, g1 S.Ψ (∑ k ∈ s, ∑ a ∈ range M, Z k a b • ml (f k) (φ a)) (φ b) -
      ∑ k ∈ s, ∑ l ∈ s, c k * c l * K k l - ∑ a ∈ range M, ∑ b ∈ range M, ∑ c ∈ range M, ∑ d ∈ range M,
        (∑ k ∈ s, ∑ l ∈ s, Z k a b * Z l c d * K k l) * ⟪Ex S.Ψ (φ a) (φ b), Ex S.Ψ (φ c) (φ d)⟫ ≤ E := by
  have an (k) (F : ℕ → ℕ → ℝ) (h : ∀ a b, F a b = F b a) : ∑ a ∈ range M, ∑ b ∈ range M, Z k a b * F a b = 0 := by
    refine self_eq_neg.1 ?_
    --> ⊢ ∑ a ∈ range M, ∑ b ∈ range M, Z k a b * F a b = -∑ a ∈ range M, ∑ b ∈ range M, Z k a b * F a b
    simp only [← sum_neg_distrib]; rw [sum_comm]; sc a ha; sc b hb; rw [hZ, h]; /-> a : ℕ;  ha : a < M;  b : ℕ;  hb : b < M  ⊢ -Z k a b * F a b = -(Z k a b * F a b) -/ ring
  obtain ⟨W, hW⟩ : ∃ W : κ → Fock, ∀ k, W k = ∑ x ∈ range M ×ˢ range M, Z k x.1 x.2 • Ex S.Ψ (φ x.1) (φ x.2) := ⟨_, fun _ => rfl⟩
  have A := S.L.dual s K he (fun a b => S.Nv_Nv (f a) (f b)) h fun k => c k • S.Ψ + W k
  --> A : 2 * ∑ a ∈ s, ⟪S.Nv (f a), c a • S.Ψ + W a⟫ - ∑ a ∈ s, ∑ b ∈ s, K a b * ⟪c a • S.Ψ + W a, c b • S.Ψ + W b⟫ ≤ E
  have B (k) : ⟪S.Ψ, W k⟫ = 0 := by
    simp only [hW, sum_product, inner_sum, real_inner_smul_right, Ex_mean]; /-> ⊢ ∑ x ∈ range M, ∑ x_1 ∈ range M, Z k x x_1 * ((g1 S.Ψ) (φ x)) (φ x_1) = 0 -/ exact an k _ fun _ _ => g1_comm ..
  have C (k l) : K k l * ⟪c k • S.Ψ + W k, c l • S.Ψ + W l⟫ = c k * c l * K k l + K k l * ⟪W k, W l⟫ := by
    car; rw [real_inner_comm S.Ψ (W k), B, B, S.norm]; /-> ⊢ K k l * (c l * (c k * 1) + c l * 0 + (c k * 0 + ⟪W k, W l⟫)) = c k * c l * K k l + K k l * ⟪W k, W l⟫ -/ ring
  have D (k) : ⟪S.Nv (f k), W k⟫ = ∑ a ∈ range M, ∑ b ∈ range M, Z k a b * g1 S.Ψ (ml (f k) (φ a)) (φ b) := by
    simpa only [hW, sum_product, inner_sum, real_inner_smul_right, mul_sub, sum_sub_distrib, sub_eq_zero] using an k _ fun a b => S.Nv_Ex (f k) (φ a) (φ b)
  simp only [C] at A; simp only [inner_add_right, real_inner_smul_right, D, sum_add_distrib] at A
  --> A : 2 * (∑ x ∈ s, c x * ⟪S.Nv (f x), S.Ψ⟫ + ∑ x ∈ s, ∑ a ∈ range M, ∑ b ∈ range M, Z x a b * ((g1 S.Ψ) ((ml (f x)) (φ a))) (φ b)) - (∑ x ∈ s, ∑ x_1 ∈ s, c x * c x_1 * K x x_1 + ∑ x ∈ s, ∑ x_1 ∈ s, K x x_1 * ⟪W x, W x_1⟫) ≤ E
  rw [sum_comm_cycle] at A
  --> A : 2 * (∑ x ∈ s, c x * ⟪S.Nv (f x), S.Ψ⟫ + ∑ z ∈ range M, ∑ x ∈ s, ∑ y ∈ range M, Z x y z * ((g1 S.Ψ) ((ml (f x)) (φ y))) (φ z)) - … ≤ E
  have F : ∑ k ∈ s ×ˢ s, K k.1 k.2 * ⟪W k.1, W k.2⟫ = ∑ x ∈ range M ×ˢ range M, ∑ y ∈ range M ×ˢ range M,
      (∑ k ∈ s ×ˢ s, Z k.1 x.1 x.2 * Z k.2 y.1 y.2 * K k.1 k.2) * ⟪Ex S.Ψ (φ x.1) (φ x.2), Ex S.Ψ (φ y.1) (φ y.2)⟫ := by
    simp only [hW, isum, mul_sum, sum_mul]; symm; rw [sum_comm_cycle]; /-> ⊢ ∑ z ∈ s ×ˢ s, ∑ x ∈ range M ×ˢ range M, ∑ y ∈ range M ×ˢ range M, Z z.1 x.1 x.2 * Z z.2 y.1 y.2 * K z.1 z.2 * … = ∑ x ∈ s ×ˢ s, ∑ x_1 ∈ range M ×ˢ range M, ∑ i ∈ range M ×ˢ range M, K x.1 x.2 * (Z x.1 x_1.1 x_1.2 * Z x.2 i.1 i.2 * ⟪Ex S.Ψ (φ x_1.1) (φ x_1.2), Ex S.Ψ (φ i.1) (φ i.2)⟫) -/ scr
  simp only [sum_product] at F
  --> F : ∑ x ∈ s, ∑ x_1 ∈ s, K x x_1 * ⟪W x, W x_1⟫ = ∑ x ∈ range M, ∑ x_1 ∈ range M, ∑ x_2 ∈ range M, ∑ x_3 ∈ range M, (∑ x_4 ∈ s, ∑ x_5 ∈ s, Z x_4 x x_1 * Z x_5 x_2 x_3 * K x_4 x_5) * ⟪Ex S.Ψ (φ x) (φ x_1), Ex S.Ψ (φ x_2) (φ x_3)⟫
  simp only [map_sum, map_smul, LinearMap.sum_apply, LinearMap.smul_apply, smul_eq_mul]; /-> ⊢ … + 2 * ∑ x ∈ range M, ∑ x_1 ∈ s, ∑ x_2 ∈ range M, Z x_1 x_2 x * ((g1 S.Ψ) ((ml (f x_1)) (φ x_2))) (φ x) - ∑ k ∈ s, ∑ l ∈ s, c k * c l * K k l - … ≤ E -/ linarith

def Nt (s : ℕ) : Fock →ₗ[ℝ] Fock := Fock.number s fun _ => 1
theorem Nt_an (s t u x) : Nt s (An t u x) = An t u (Nt s x) - if t = s then An t u x else 0 := by
  simpa [Nt, An_eq] using Fock.number_destroy s t x u.ra (v := fun _ => 1) measurable_const fun _ => le_rfl
theorem Cr_eq (s u) : Cr s u = Fock.create s u.f := by unfold Cr; /-> ⊢ (mkL (fun u => Fock.create s u.f) ⋯) u = Fock.create s u.f -/ rfl
theorem Nt_cr (s t u x) : Nt s (Cr t u x) = Cr t u (Nt s x) + if t = s then Cr t u x else 0 := by
  simpa [Nt, Cr_eq] using Fock.number_create s t x u.ra (v := fun _ => 1) measurable_const fun _ => le_rfl
theorem St.Nt {s} (hs : s < 2) : Nt s S.Ψ = (12 : ℝ) • S.Ψ := by
  rw [X.Nt, St.Ψ, Fock.number_embed s S.ra measurable_const fun _ => le_rfl, Fock.embed_smul S.ra, sum_const, card_spin (by norm_num)]
  --> ⊢ (spinCount 24 12 s • 1) • Fock.embed 12 S.ψ = 12 • Fock.embed 12 S.ψ
  interval_cases s <;> simp [spinCount]
open FockSpace in
theorem le_Nt {M φ} (on : ON M φ) (s x) : ∑ a ∈ range M, ⟪An s (φ a) x, An s (φ a) x⟫ ≤ ⟪x, Nt s x⟫ := by
  have bd := (Bounded.const (X := Space) 1).onSpin s
  --> bd : Bounded (onSpin s fun x => 1)
  have mem {f : Label × Space → ℝ} (hf : Tame f) : MemLp f 2 := (memLp_two_iff_integrable_sq hf.2.1).2 (by simpa only [sq] using (hf.mul hf.1).2)
  have hF (a) := tame_orbital ⟨s, 0⟩ (φ a).ra
  --> hF : ∀ (a : ℕ), Tame (tag { spin := s, copy := 0 } (φ a).f)
  simp only [An_eq]
  --> ⊢ ∑ a ∈ range M, ⟪(Fock.destroy s (φ a).f) x, (Fock.destroy s (φ a).f) x⟫ ≤ ⟪x, (Nt s) x⟫
  refine sum_remove_le x (fun a _ => hF a) bd fun w hw => ?_
  --> w : Label × Space → ℝ;  hw : Tame w
  --> ⊢ ∑ i ∈ range M, (∫ (y : Label × Space), tag { spin := s, copy := 0 } (φ i).f y * w y) ^ 2 ≤ ∫ (y : Label × Space), onSpin s (fun x => 1) y * w y * w y
  refine le_of_eq_of_le (sum_congr rfl fun p hp => ?_) ((QM.bessel (range M) (fun p _ => mem (hF p))
    (fun p hp q hq => ?_) (mem (bd.mul_tame hw))).trans_eq ?_)
  --> p : ℕ;  hp : p ∈ range M
  --> ⊢ (∫ (y : Label × Space), tag { spin := s, copy := 0 } (φ p).f y * w y) ^ 2 = (∫ (x : Label × Space), tag { spin := s, copy := 0 } (φ p).f x * (onSpin s (fun x => 1) x * w x)) ^ 2
  · congr 2; ext z; /-> z : Label × Space  ⊢ tag { spin := s, copy := 0 } (φ p).f z * w z = tag { spin := s, copy := 0 } (φ p).f z * (onSpin s (fun x => 1) z * w z) -/ by_cases h : z.1 = ⟨s, 0⟩ <;> simp [tag, onSpin, h]
  --> p : ℕ;  hp : p ∈ range M;  q : ℕ;  hq : q ∈ range M
  --> ⊢ ∫ (x : Label × Space), tag { spin := s, copy := 0 } (φ p).f x * tag { spin := s, copy := 0 } (φ q).f x = if p = q then 1 else 0
  · rw [integral_tag (volume_label _)]; /-> ⊢ ∫ (y : Space), (φ p).f y * tag { spin := s, copy := 0 } (φ q).f ({ spin := s, copy := 0 }, y) = if p = q then 1 else 0 -/ simpa [tag, So_eq, dl] using on p (mr hp) q (mr hq)
  --> ⊢ ∫ (x : Label × Space), (onSpin s (fun x => 1) x * w x) ^ 2 = …
  · simp +contextual [onSpin, sq]
end X
end
end

-- Module Gs
def Gs.Facts : Prop :=
  (((Numerics.«nR») ≤ (Numerics.«nRt»)) ∧ ((Numerics.«nP») ≤ (Numerics.«nPt»))) ∧
  (∀ «r» : ℕ, «r» < (Numerics.«nRt») → (∀ «g» : ℕ, «g» < (4 : ℕ) → (((Numerics.«eqg» «r» «g» (Numerics.«cpr» (Numerics.«cix» «r» «g»)) (Numerics.«cpg» (Numerics.«cix» «r» «g»))) = (1 : ℕ)) ∧ … (the rest restates the numerics in Lean)
section
noncomputable section
namespace X
open Finset Numerics QM Real
def cen (c : ℕ → ℝ) : Space := !₂[c 2, c 3, c 4]
def Cl (f : TS) (c : ℕ → ℝ) : Prop := 0 < c 1 ∧ ∀ x, f.f x = c 0 / √(π * c 1) ^ 3 * exp (-(1 / c 1) * ‖x - cen c‖ ^ 2)
def dd (c d : ℕ → ℝ) (g : ℕ) : ℝ := n3 (c 2 - chi 1 g * d 2) (c 3 - chi 2 g * d 3) (c 4 - d 4)
def kv (k : ℝ → ℝ → ℝ) (c d : ℕ → ℝ) (g : ℕ) : ℝ := c 0 * d 0 * k (c 1 + d 1) (dd c d g)
def HasK (B : BF TS) (k : ℝ → ℝ → ℝ) : Prop := ∀ {f f' c d}, Cl f c → Cl f' d → ∀ g, kv k c d g = B f (R4.ρ g f')
theorem nsq (x : Space) : ‖x‖ ^ 2 = x 0 ^ 2 + x 1 ^ 2 + x 2 ^ 2 := by simp [EuclideanSpace.norm_sq_eq, Fin.sum_univ_three]
theorem dd_eq (c d g) : dd c d g = ‖cen c - rf g (cen d)‖ ^ 2 := by rw [nsq]; /-> ⊢ dd c d g = (cen c - (rf g) (cen d)).ofLp 0 ^ 2 + (cen c - (rf g) (cen d)).ofLp 1 ^ 2 + (cen c - (rf g) (cen d)).ofLp 2 ^ 2 -/ simp [dd, n3, cen, rf_ap, sg, sq]
theorem rf_norm (g x P) : ‖rf g x - P‖ = ‖x - rf g P‖ := by
  rw [← (rf g).norm_map, map_sub]; congr 2; /-> ⊢ (rf g) ((rf g) x) = x -/ exact (rf g).left_inv x
theorem hasK_of {B : BF TS} {k} (h : ∀ (f f' : TS) (a b p q : ℝ) (P Q : Space), 0 < p → 0 < q → (f.f = fun x => a * hermiteGauss p 0 (P - x)) → (f'.f = fun x => b * hermiteGauss q 0 (Q - x)) →
    B f f' = a * b * (√(π / (p + q)) ^ 3 * (√(π / (p * q / (p + q))) ^ 3 * k (1 / (p * q / (p + q))) (‖P - Q‖ ^ 2)))) : HasK B k := by
  rintro f f' c d ⟨a, b⟩ ⟨a', b'⟩ g
  --> f f' : TS;  c d : ℕ → ℝ;  a : 0 < c 1
  --> b : ∀ (x : Space), f.f x = c 0 / √(π * c 1) ^ 3 * rexp (-(1 / c 1) * ‖x - cen c‖ ^ 2);  a' : 0 < d 1
  --> b' : ∀ (x : Space), f'.f x = d 0 / √(π * d 1) ^ 3 * rexp (-(1 / d 1) * ‖x - cen d‖ ^ 2);  g : ℕ
  --> ⊢ kv k c d g = (B f) ((R4.ρ g) f')
  rw [h f (R4.ρ g f') (c 0 / √(π * c 1) ^ 3) (d 0 / √(π * d 1) ^ 3) (1 / c 1) (1 / d 1) (cen c) (rf g (cen d)) (by positivity) (by positivity)
    (by ext x; rw [b, hermiteGauss_zero, norm_sub_rev]) (by ext x; simp only [f_rho]; rw [b', hermiteGauss_zero, rf_norm, norm_sub_rev]), kv, dd_eq,
    show 1 / (1 / c 1 * (1 / d 1) / (1 / c 1 + 1 / d 1)) = c 1 + d 1 by field_simp; ring, ← mul_assoc (√_ ^ 3), ← mul_pow, ← sqrt_mul (by positivity),
    show π / (1 / c 1 + 1 / d 1) * (π / (1 / c 1 * (1 / d 1) / (1 / c 1 + 1 / d 1))) = π * c 1 * (π * d 1) by field_simp, sqrt_mul (x := π * c 1) (by positivity)]
  --> ⊢ c 0 * d 0 * k (c 1 + d 1) (‖cen c - (rf g) (cen d)‖ ^ 2) = c 0 / √(π * c 1) ^ 3 * (d 0 / √(π * d 1) ^ 3) * ((√(π * c 1) * √(π * d 1)) ^ 3 * k (c 1 + d 1) (‖cen c - (rf g) (cen d)‖ ^ 2))
  field_simp
theorem kov_eq {m : ℝ} (h : 0 < m) (d) : √(π / m) ^ 3 * kov (1 / m) d = exp (-m * d) := by
  rw [kov, mul_one_div, mul_div_cancel₀ _ (by positivity)]; congr 1; /-> ⊢ -(d / (1 / m)) = -m * d -/ field_simp
theorem So_K : HasK So kov := hasK_of fun f f' a b p q P Q hp hq e e' => by
  --> ⊢ (So f) f' = a * b * (√(π / (p + q)) ^ 3 * (√(π / (p * q / (p + q))) ^ 3 * kov (1 / (p * q / (p + q))) (‖P - Q‖ ^ 2)))
  simp only [So_eq, e, e', mul_mul_mul_comm a _ b, integral_const_mul]
  --> ⊢ a * b * ∫ (a : Space), hermiteGauss p 0 (P - a) * hermiteGauss q 0 (Q - a) = …
  rw [hermiteGauss_overlap hp hq.le, kov_eq (by positivity)]; /-> ⊢ a * b * ((-1) ^ (0 0 + 0 1 + 0 2) * √(π / (p + q)) ^ 3 * hermiteGauss (p * q / (p + q)) (0 + 0) (P - Q)) = a * b * (√(π / (p + q)) ^ 3 * rexp (-(p * q / (p + q)) * ‖P - Q‖ ^ 2)) -/ simp [hermiteGauss_zero]
theorem Tk_K : HasK Tk kki := hasK_of fun f f' a b p q P Q hp hq e e' => by
  --> ⊢ (Tk f) f' = a * b * (√(π / (p + q)) ^ 3 * (√(π / (p * q / (p + q))) ^ 3 * kki (1 / (p * q / (p + q))) (‖P - Q‖ ^ 2)))
  have D (a p : ℝ) (P : Space) (k x) : pd (unit k) (fun x => a * hermiteGauss p 0 (P - x)) x = -a * hermiteGauss p (0 + Pi.single k 1) (P - x) := by
    have d : Differentiable ℝ (hermiteGauss p 0) := by
      rw [show hermiteGauss p 0 = _ from funext fun _ => hermiteGauss_zero]
      --> ⊢ Differentiable ℝ fun x => rexp (-p * ‖x‖ ^ 2)
      exact ((differentiable_id.norm_sq ℝ).const_mul _).exp
    have := (((d (P - x)).hasFDerivAt.comp x ((hasFDerivAt_id x).const_sub P)).const_mul a).fderiv
    --> this : fderiv ℝ (fun y => a * (hermiteGauss p 0 ∘ HSub.hSub P) y) x = a • fderiv ℝ (hermiteGauss p 0) (P - x) ∘SL (-ContinuousLinearMap.id ℝ Space)
    rw [← pd_hermiteGauss]; refine (DFunLike.congr_fun this (unit k)).trans ?_; /-> ⊢ (a • fderiv ℝ (hermiteGauss p 0) (P - x) ∘SL (-ContinuousLinearMap.id ℝ Space)) (unit k) = -a * pd (unit k) (hermiteGauss p 0) (P - x) -/ simp [pd]
  rw [Tk_eq, form₁_eq (by fun_prop) f.tr f'.tr]
  --> ⊢ ∑ k, (∫ (x : Space), pd (unit k) f.f x * pd (unit k) f'.f x) / 2 + ∫ (x : Space), 0 * (f.f x * f'.f x) = …
  simp only [e, e', D, mul_mul_mul_comm (-a) _ (-b), integral_const_mul, hermiteGauss_overlap hp hq.le]
  --> ⊢ ∑ x, -a * -b * ((-1) ^ ((0 + Pi.single x 1) 0 + (0 + Pi.single x 1) 1 + (0 + Pi.single x 1) 2) * √(π / (p + q)) ^ 3 * hermiteGauss (p * q / (p + q)) (0 + Pi.single x 1 + (0 + Pi.single x 1)) (P - Q)) / 2 + 0 * ∫ (a_1 : Space), a * hermiteGauss p 0 (P - a_1) * (b * hermiteGauss q 0 (Q - a_1)) = …
  have m : 0 < p * q / (p + q) := by positivity
  generalize p * q / (p + q) = μ at *
  --> μ : ℝ;  m : 0 < μ
  --> ⊢ ∑ x, -a * -b * (… * hermiteGauss μ … (P - Q)) / 2 + … = a * b * (√(π / (p + q)) ^ 3 * (√(π / μ) ^ 3 * kki (1 / μ) (‖P - Q‖ ^ 2)))
  rw [kki, mul_div_assoc, ← mul_assoc (√(π / μ) ^ 3), kov_eq m]; generalize P - Q = X
  --> X : Space
  --> ⊢ ∑ x, -a * -b * (… * hermiteGauss μ … X) / 2 + … = a * b * (√(π / (p + q)) ^ 3 * (rexp (-μ * ‖X‖ ^ 2) * ((3 - 2 * ‖X‖ ^ 2 / (1 / μ)) / (1 / μ))))
  have g0 (x) : qm_gauss_derivative 0 μ x = 1 := by rw [qm_gauss_derivative]; /-> ⊢ (if 0 = 0 then 1 else -2 * μ * if 0 = 1 then x else x * qm_gauss_derivative (0 - 1) μ x + ↑(0 - 1) * qm_gauss_derivative (0 - 2) μ x) = 1 -/ simp
  have g1 (x) : qm_gauss_derivative 1 μ x = -2 * μ * x := by rw [qm_gauss_derivative]; /-> ⊢ (if 1 = 0 then 1 else -2 * μ * if 1 = 1 then x else x * qm_gauss_derivative (1 - 1) μ x + ↑(1 - 1) * qm_gauss_derivative (1 - 2) μ x) = -2 * μ * x -/ simp
  have g2 (x) : qm_gauss_derivative 2 μ x = -2 * μ * (x * (-2 * μ * x) + 1) := by rw [qm_gauss_derivative]; /-> ⊢ (if 2 = 0 then 1 else -2 * μ * if 2 = 1 then x else x * qm_gauss_derivative (2 - 1) μ x + ↑(2 - 1) * qm_gauss_derivative (2 - 2) μ x) = -2 * μ * (x * (-2 * μ * x) + 1) -/ simp [g0, g1]
  simp [hermiteGauss, Fin.sum_univ_three, Fin.prod_univ_three, g0, g2, nsq]; ring
theorem kco_boys {s : ℝ} (h : 0 < s) (d) : kco s d = 2 / √(π * s) * boys 0 (d / s) := by
  simp only [kco]; split_ifs with c; swap; /-> c : ¬13579e-17 < d / s  ⊢ 2 / √(π * s) * boys 0 (d / s) = 2 / √(π * s) * boys 0 (d / s) -/ rfl
  --> c : 13579e-17 < d / s  ⊢ erf √(d / s) / √d = 2 / √(π * s) * boys 0 (d / s)
  have hd : 0 < d := (div_pos_iff_of_pos_right h).1 (lt_trans (by norm_num) c)
  have := (softCoulomb_eq_erf (1 / √s) (sqrt_pos.2 hd).ne').symm.trans (softCoulomb_eq_boys ..)
  --> this : erf (1 / √s * √d) / √d = 2 * (1 / √s) / √π * boys 0 ((1 / √s) ^ 2 * √d ^ 2)
  rw [div_pow, sq_sqrt h.le, sq_sqrt hd.le, one_pow, one_div_mul_eq_div, one_div_mul_eq_div] at this
  --> this : erf (√d / √s) / √d = 2 * (1 / √s) / √π * boys 0 (d / s)
  rw [sqrt_div hd.le, this, sqrt_mul pi_pos.le]; /-> ⊢ 2 * (1 / √s) / √π * boys 0 (d / s) = 2 / (√π * √s) * boys 0 (d / s) -/ ring
theorem kco_eq {m : ℝ} (h : 0 < m) (P C : Space) : ∫ x, 1 / ‖x - C‖ * hermiteGauss m 0 (P - x) = √(π / m) ^ 3 * kco (1 / m) (‖P - C‖ ^ 2) := by
  rw [hermiteGauss_coulomb h, show (0 : Fin 3 → ℕ) = ![0, 0, 0] by decide, hermiteCoulomb_zero, ← nsq, kco_boys (by positivity), mul_one_div,
    pow_succ (√_), sq_sqrt (by positivity), show ‖P - C‖ ^ 2 / (1 / m) = m * ‖P - C‖ ^ 2 by field_simp]
  --> ⊢ 2 * π / m * ((-2 * m) ^ 0 * boys 0 (m * ‖P - C‖ ^ 2)) = π / m * √(π / m) * (2 / √(π / m) * boys 0 (m * ‖P - C‖ ^ 2))
  field_simp
theorem Ker.hasK (K : Ker) {k} (h : ∀ m > 0, ∀ P C : Space, ∫ x, K.k ‖x - C‖ * hermiteGauss m 0 (P - x) = √(π / m) ^ 3 * k (1 / m) (‖P - C‖ ^ 2)) : HasK K.B k :=
  hasK_of fun f f' a b p q P Q hp hq e e' => by
    --> ⊢ (K.B f) f' = a * b * (√(π / (p + q)) ^ 3 * (√(π / (p * q / (p + q))) ^ 3 * k (1 / (p * q / (p + q))) (‖P - Q‖ ^ 2)))
    simp only [K.eq', e, e', mul_mul_mul_comm a _ b, mul_assoc (a * b), integral_const_mul]
    --> ⊢ a * b * ∫ (a : Space) (a_1 : Space), hermiteGauss p 0 (P - a) * hermiteGauss q 0 (Q - a_1) * K.k ‖a - a_1‖ = …
    rw [hermiteGauss_interaction hp hq K.w, add_zero, h _ (by positivity)]; /-> ⊢ a * b * ((-1) ^ (0 0 + 0 1 + 0 2) * √(π / (p + q)) ^ 3 * …) = a * b * (√(π / (p + q)) ^ 3 * (√(π / (p * q / (p + q))) ^ 3 * k (1 / (p * q / (p + q))) (‖P - Q‖ ^ 2))) -/ simp
theorem Kc_K : HasK Kc.B kco := Kc.hasK fun _ h => kco_eq h
theorem Cl.coul {f c} (h : Cl f c) (C : Space) : ∫ x, 1 / ‖x - C‖ * f.f x = c 0 * kco (c 1) (‖cen c - C‖ ^ 2) := by
  have p := h.1
  --> p : 0 < c 1
  have := kco_eq (one_div_pos.2 p) (cen c) C
  --> this : ∫ (x : Space), 1 / ‖x - C‖ * hermiteGauss (1 / c 1) 0 (cen c - x) = √(π / (1 / c 1)) ^ 3 * kco (1 / (1 / c 1)) (‖cen c - C‖ ^ 2)
  simp only [hermiteGauss_zero, norm_sub_rev (cen c)] at this
  --> this : ∫ (x : Space), 1 / ‖x - C‖ * rexp (-(1 / c 1) * ‖x - cen c‖ ^ 2) = √(π / (1 / c 1)) ^ 3 * kco (1 / (1 / c 1)) (‖C - cen c‖ ^ 2)
  simp only [h.2, show ∀ x y : ℝ, 1 / x * (c 0 / √(π * c 1) ^ 3 * y) = (1 / x * y) * (c 0 / √(π * c 1) ^ 3) from fun _ _ => by ring, integral_mul_const, this]
  --> ⊢ √(π / (1 / c 1)) ^ 3 * kco (1 / (1 / c 1)) (‖C - cen c‖ ^ 2) * (c 0 / √(π * c 1) ^ 3) = c 0 * kco (c 1) (‖cen c - C‖ ^ 2)
  rw [one_div_one_div, div_div_eq_mul_div, div_one, norm_sub_rev]; /-> ⊢ √(π * c 1) ^ 3 * kco (c 1) (‖cen c - C‖ ^ 2) * (c 0 / √(π * c 1) ^ 3) = c 0 * kco (c 1) (‖cen c - C‖ ^ 2) -/ field_simp
theorem slow_gauss {b : ℝ} (h : 0 ≤ b) : Slow fun x : Space => exp (-b * ‖x‖ ^ 2) :=
  .of_bounded (by fun_prop) 1 fun x => by rw [abs_exp, exp_le_one_iff]; nlinarith [sq_nonneg ‖x‖]
def gker (n : ℕ) (c b : ℕ → ℝ) (h : ∀ j, 0 ≤ b j) : Ker := ⟨fun r => ∑ j ∈ range n, c j * exp (-b j * r ^ 2), by
  --> ⊢ Weight fun x => ∑ j ∈ range n, c j * rexp (-b j * ‖x‖ ^ 2)
  have (F : ℕ → Space → ℝ) (h : ∀ j, Slow (F j)) : Weight fun x => ∑ j ∈ range n, c j * F j x := by fun_prop
  exact this _ fun j => slow_gauss (h j)⟩
theorem gker_K (n c b h) : HasK (gker n c b h).B fun s d => ∑ j ∈ range n, c j * exp (-b j * d / (1 + b j * s)) / ((1 + b j * s) * √(1 + b j * s)) :=
  Ker.hasK _ fun m hm P C => by
    --> ⊢ ∫ (x : Space), (gker n c b h).k ‖x - C‖ * hermiteGauss m 0 (P - x) = √(π / m) ^ 3 * ∑ j ∈ range n, c j * rexp (-b j * ‖P - C‖ ^ 2 / (1 + b j * (1 / m))) / ((1 + b j * (1 / m)) * √(1 + b j * (1 / m)))
    simp only [gker, sum_mul, mul_sum, mul_assoc]
    --> ⊢ ∫ (x : Space), ∑ x_1 ∈ range n, c x_1 * (rexp (-b x_1 * ‖x - C‖ ^ 2) * hermiteGauss m 0 (P - x)) = ∑ i ∈ range n, √(π / m) ^ 3 * (c i * rexp (-b i * ‖P - C‖ ^ 2 / (1 + b i * (1 / m))) / ((1 + b i * (1 / m)) * √(1 + b i * (1 / m))))
    rw [integral_finsetSum]
    --> ⊢ ∑ i ∈ range n, ∫ (a : Space), c i * (rexp (-b i * ‖a - C‖ ^ 2) * hermiteGauss m 0 (P - a)) = …
    · sc j hj; have := h j
      --> j : ℕ;  hj : j < n;  this : 0 ≤ b j
      --> ⊢ ∫ (a : Space), c j * (rexp (-b j * ‖a - C‖ ^ 2) * hermiteGauss m 0 (P - a)) = √(π / m) ^ 3 * (c j * rexp (-b j * ‖P - C‖ ^ 2 / (1 + b j * (1 / m))) / ((1 + b j * (1 / m)) * √(1 + b j * (1 / m))))
      rw [integral_const_mul, hermiteGauss_gaussian hm this, hermiteGauss_zero, show π / (m + b j) = π / m / (1 + b j * (1 / m)) by field_simp, sqrt_div (by positivity),
        show -(m * b j / (m + b j)) * ‖P - C‖ ^ 2 = -b j * ‖P - C‖ ^ 2 / (1 + b j * (1 / m)) by field_simp, div_pow, pow_succ (√(1 + _)), sq_sqrt (by positivity)]; /-> ⊢ c j * (√(π / m) ^ 3 / … * rexp (-b j * ‖P - C‖ ^ 2 / (1 + b j * (1 / m)))) = √(π / m) ^ 3 * (c j * rexp (-b j * ‖P - C‖ ^ 2 / (1 + b j * (1 / m))) / ((1 + b j * (1 / m)) * √(1 + b j * (1 / m)))) -/ ring
    --> ⊢ ∀ i ∈ range n, Integrable (fun x => c i * (rexp (-b i * ‖x - C‖ ^ 2) * hermiteGauss m 0 (P - x))) volume
    intro j _
    --> j : ℕ;  a✝ : j ∈ range n
    --> ⊢ Integrable (fun x => c j * (rexp (-b j * ‖x - C‖ ^ 2) * hermiteGauss m 0 (P - x))) volume
    have (V : Space → ℝ) (hV : Weight V) : Integrable fun x => c j * (V (x - C) * hermiteGauss m 0 (P - x)) := by fun_prop (disch := positivity)
    exact this _ (slow_gauss (h j)).weight

theorem ga_pos (i) : 0 < ga i := lt_max_of_lt_right (by norm_num)
def gc (i : ℕ) : Space := !₂[gz i 0, gz i 1, gz i 2]
def gm (i : ℕ) : TS := .mk (fun x => exp (-ga i * ‖x - gc i‖ ^ 2)) (by have := ga_pos i; /-> this : 0 < ga i  ⊢ Trial fun x => rexp (-ga i * ‖x - gc i‖ ^ 2) -/ fun_prop (disch := positivity))
theorem f_gm (i) : (gm i).f = fun x => exp (-ga i * ‖x - gc i‖ ^ 2) := f_mk ..
abbrev gam (i g : ℕ) : TS := R4.ρ g (gm i)
theorem cl_one (i) : Cl (gm i) (cl1 i) := by
  have := ga_pos i
  --> this : 0 < ga i
  refine ⟨one_div_pos.2 this, fun x => ?_⟩
  --> x : Space
  --> ⊢ (gm i).f x = cl1 i 0 / √(π * cl1 i 1) ^ 3 * rexp (-(1 / cl1 i 1) * ‖x - cen (cl1 i)‖ ^ 2)
  change _ = √(π * (1 / ga i)) ^ 3 / √(π * (1 / ga i)) ^ 3 * exp (-(1 / (1 / ga i)) * ‖x - gc i‖ ^ 2)
  --> ⊢ (gm i).f x = √(π * (1 / ga i)) ^ 3 / √(π * (1 / ga i)) ^ 3 * rexp (-(1 / (1 / ga i)) * ‖x - gc i‖ ^ 2)
  rw [div_self (by positivity), f_gm]; /-> ⊢ (fun x => rexp (-ga i * ‖x - gc i‖ ^ 2)) x = 1 * rexp (-(1 / (1 / ga i)) * ‖x - gc i‖ ^ 2) -/ simp
theorem cl_two (i j g) : Cl (ml (gm i) (gam j g)) (cl2 i j g) := by
  have a := ga_pos i; have b := ga_pos j
  --> a : 0 < ga i;  b : 0 < ga j
  refine ⟨one_div_pos.2 (add_pos a b), fun x => ?_⟩
  --> x : Space
  --> ⊢ ((ml (gm i)) (gam j g)).f x = cl2 i j g 0 / √(π * cl2 i j g 1) ^ 3 * rexp (-(1 / cl2 i j g 1) * ‖x - cen (cl2 i j g)‖ ^ 2)
  change _ = √(π * (1 / (ga i + ga j))) ^ 3 * exp _ / √(π * (1 / (ga i + ga j))) ^ 3 * _
  --> ⊢ ((ml (gm i)) (gam j g)).f x = √(π * (1 / (ga i + ga j))) ^ 3 * rexp (-(ga i * ga j * (1 / (ga i + ga j)) * gd i j g)) / √(π * (1 / (ga i + ga j))) ^ 3 * …
  rw [mul_div_cancel_left₀ _ (by positivity)]; simp only [f_ml, f_rho, f_gm, ← exp_add, rf_norm]; congr 1
  --> ⊢ -ga i * ‖x - gc i‖ ^ 2 + -ga j * ‖x - (rf g) (gc j)‖ ^ 2 = -… + -(1 / cl2 i j g 1) * ‖x - cen (cl2 i j g)‖ ^ 2
  simp only [nsq]; simp [cl2, cen, gc, gd, n3, rf_ap, sg]; field_simp; ring
theorem eqg_eq {r g s e} (h : eqg r g s e = 1) : gam r g = gam s e := by
  unfold eqg at h; split at h; swap; /-> h✝ : ¬(r = s ∧ g < 4 ∧ e < 4 ∧ (par 1 g = par 1 e ∨ gz r 0 = 0) ∧ (par 2 g = par 2 e ∨ gz r 1 = 0));  h : 0 = 1 -/ omega
  --> h✝ : r = s ∧ g < 4 ∧ e < 4 ∧ (par 1 g = par 1 e ∨ gz r 0 = 0) ∧ (par 2 g = par 2 e ∨ gz r 1 = 0)
  --> h : 1 = 1
  rename_i c; obtain ⟨rfl, -, -, a, b⟩ := c
  --> a : par 1 g = par 1 e ∨ gz r 0 = 0;  b : par 2 g = par 2 e ∨ gz r 1 = 0  ⊢ gam r g = gam r e
  have : rf g (gc r) = rf e (gc r) := by
    ext k; simp only [rf_ap]; fin_cases k
    --> ⊢ sg g ((fun i => i) ⟨0, ⋯⟩) * (gc r).ofLp ((fun i => i) ⟨0, ⋯⟩) = sg e ((fun i => i) ⟨0, ⋯⟩) * (gc r).ofLp ((fun i => i) ⟨0, ⋯⟩)
    · rcases a with a | a <;> simp [sg, gc, chi, a]
    --> ⊢ sg g ((fun i => i) ⟨1, ⋯⟩) * (gc r).ofLp ((fun i => i) ⟨1, ⋯⟩) = sg e ((fun i => i) ⟨1, ⋯⟩) * (gc r).ofLp ((fun i => i) ⟨1, ⋯⟩)
    · rcases b with a | a <;> simp [sg, gc, chi, a]
    --> ⊢ sg g ((fun i => i) ⟨2, ⋯⟩) * (gc r).ofLp ((fun i => i) ⟨2, ⋯⟩) = sg e ((fun i => i) ⟨2, ⋯⟩) * (gc r).ofLp ((fun i => i) ⟨2, ⋯⟩)
    · simp [sg]
  ext x; /-> x : Space  ⊢ (gam r g).f x = (gam r e).f x -/ simp only [f_rho, f_gm, rf_norm, this]
attribute [irreducible] gm
abbrev gp (p : ℕ) : TS := gam (cpr p) (cpg p)
def row (w : ℕ) : TS := ml (gm (rwA w)) (gam (rwb w) (rwg w))
def sal (s : ℕ) : TS := R4.P (sah s) (gm (sar s))
theorem Rp.Inv.PP {n V} [AddCommGroup V] [Module ℝ V] {R : Rp n V} {B} (i : R.Inv B) {h} (hh : h < n) (x y) :
    B (R.P h x) (R.P h y) = n * ∑ g ∈ range n, chi h g * B x (R.ρ g y) := by
  rw [i.fold hh hh (R.cov hh x), if_pos rfl, i.P, R.P_eq, bsumr]
variable (G : Gs.Facts)
include G
theorem gp_cix {r g} (hr : r < nRt) (hg : g < 4) : gp (cix r g) = gam r g := (eqg_eq (G.2.1 r hr g hg).1).symm
theorem cix_lt {r g} (hr : r < nR) (hg : g < 4) : cix r g < nP := (G.2.1 r (hr.trans_le G.1.1) g hg).2.2.resolve_left (by omega)
theorem can {p q} (hp : p < nPt) (hq : q < nPt) : cne p q < 4 ∧
    (if cns p q = 0 then (gp p, gp q) else (gp q, gp p)) = (R4.ρ (cne p q) (gm (rwA (cnw p q))), R4.ρ (cne p q) (gam (rwb (cnw p q)) (rwg (cnw p q)))) := by
  have k {p q w e} (h : cnok p q w e = 1) : e < 4 ∧ (gp p, gp q) = (R4.ρ e (gm (rwA w)), R4.ρ e (gam (rwb w) (rwg w))) := by
    unfold cnok at h; split at h; swap; /-> h✝ : ¬(e < 4 ∧ rwg w < 4 ∧ eqg (cpr p) (cpg p) (rwA w) e = 1 ∧ eqg (cpr q) (cpg q) (rwb w) (xr e (rwg w)) = 1);  h : 0 = 1 -/ omega
    --> h✝ : e < 4 ∧ rwg w < 4 ∧ eqg (cpr p) (cpg p) (rwA w) e = 1 ∧ eqg (cpr q) (cpg q) (rwb w) (xr e (rwg w)) = 1
    --> h : 1 = 1
    rename_i c; obtain ⟨a, b, c, d⟩ := c
    --> a : e < 4;  b : rwg w < 4;  c : eqg (cpr p) (cpg p) (rwA w) e = 1
    --> d : eqg (cpr q) (cpg q) (rwb w) (xr e (rwg w)) = 1
    exact ⟨a, Prod.ext (eqg_eq c) ((eqg_eq d).trans (R4.mul _ a _ b _).symm)⟩
  have := G.2.2.1 p hp q hq
  --> this : (if cns p q = 0 then cnok p q (cnw p q) (cne p q) else cnok q p (cnw p q) (cne p q)) = 1
  split_ifs at this ⊢ <;> exact k this
theorem can_ml {p q} (hp : p < nP) (hq : q < nP) : cne p q < 4 ∧ ml (gp p) (gp q) = R4.ρ (cne p q) (row (cnw p q)) := by
  obtain ⟨a, b⟩ := can G (hp.trans_le G.1.2) (hq.trans_le G.1.2)
  --> a : cne p q < 4
  --> b : (if cns p q = 0 then (gp p, gp q) else (gp q, gp p)) = ((R4.ρ (cne p q)) (gm (rwA (cnw p q))), (R4.ρ (cne p q)) (gam (rwb (cnw p q)) (rwg (cnw p q))))
  refine ⟨a, ?_⟩; split at b <;> rw [Prod.mk.injEq] at b <;> rw [b.1, b.2, row, rho_ml]; /-> h✝ : ¬cns p q = 0;  b : gp q = (R4.ρ (cne p q)) (gm (rwA (cnw p q))) ∧ gp p = (R4.ρ (cne p q)) (gam (rwb (cnw p q)) (rwg (cnw p q)))  ⊢ (ml ((R4.ρ (cne p q)) (gam (rwb (cnw p q)) (rwg (cnw p q))))) ((R4.ρ (cne p q)) (gm (rwA (cnw p q)))) = (ml ((R4.ρ (cne p q)) (gm (rwA (cnw p q))))) ((R4.ρ (cne p q)) (gam (rwb (cnw p q)) (rwg (cnw p q)))) -/ exact ml_comm ..
theorem tri_eq {p q m} (hm : m ≤ nP) (hp : p < m) (hq : q < m) (f : ℕ → TS) :
    trp (tri p q) < m ∧ trq (tri p q) < m ∧ ml (f (trp (tri p q))) (f (trq (tri p q))) = ml (f p) (f q) := by
  rcases G.2.2.2.1 p (by omega) q (by omega) with ⟨a, b⟩ | ⟨a, b⟩ <;> rw [a, b]
  --> a : trp (tri p q) = p;  b : trq (tri p q) = q  ⊢ p < m ∧ q < m ∧ (ml (f p)) (f q) = (ml (f p)) (f q)
  exacts [⟨hp, hq, rfl⟩, ⟨hq, hp, ml_comm ..⟩]
theorem sar_lt {s} (h : s < nP) : sar s < nR := G.2.2.2.2.1 s h
theorem sa_ok {h j} (hh : h < 4) (hj : j < san h) : sao h + j < nP ∧ sah (sao h + j) = h := G.2.2.2.2.2.1 h hh j hj
theorem sal_eq {s} (h : s < nP) : sal s = ∑ g ∈ range 4, chi (sah s) g • gp (cix (sar s) g) := by
  rw [sal, R4.P_eq]; sc g hg; /-> g : ℕ;  hg : g < 4  ⊢ chi (sah s) g • (R4.ρ g) (gm (sar s)) = chi (sah s) g • gp (cix (sar s) g) -/ rw [gp_cix G ((sar_lt G h).trans_le G.1.1) hg]
omit G in
def orb (ir : ℕ → ℕ) (U : ℕ → ℕ → ℝ) (a : ℕ) : TS := ∑ j ∈ range (san (ir a)), U a j • sal (sao (ir a) + j)
variable {ir : ℕ → ℕ} {U : ℕ → ℕ → ℝ} (i4 : ∀ a, ir a < 4)
include i4
theorem orb_P (a) : orb ir U a = R4.P (ir a) (∑ j ∈ range (san (ir a)), U a j • gm (sar (sao (ir a) + j))) := by
  rw [orb, map_sum]; sc j hj; /-> j : ℕ;  hj : j < san (ir a)  ⊢ U a j • sal (sao (ir a) + j) = (R4.P (ir a)) (U a j • gm (sar (sao (ir a) + j))) -/ rw [map_smul, sal, (sa_ok G (i4 a) hj).2]
theorem orb_cov (a) : orb ir U a ∈ R4.Cov (ir a) := orb_P G i4 a ▸ R4.cov (i4 a) _
theorem orb_on {M : ℕ} {ok mo : ℕ → ℕ} {C W V : ℕ → ℕ → ℕ → ℝ}
    (hW : ∀ h i j, W h i j = if i < mo h ∧ j < mo h then ∑ p ∈ range (san h), C h j p * ∑ q ∈ range (san h), saS h (sar (sao h + p)) (sar (sao h + q)) * C h i q - ∑ k ∈ range i, W h k j * W h k i / W h k k else 1)
    (hV : ∀ h i p, V h i p = (C h i p - ∑ k ∈ range i, W h k i / √(W h k k) * V h k p) / √(W h i i))
    (hU : ∀ a j, U a j = V (ir a) (ok a) j) (pos : ∀ h < 4, ∀ i < mo h, 0 < W h i i)
    (inj : ∀ a < M, ok a < mo (ir a) ∧ ∀ b < M, a = b ∨ ir a ≠ ir b ∨ ok a ≠ ok b) : ON M (orb ir U) := by
  intro a ha b hb
  --> a : ℕ;  ha : a < M;  b : ℕ;  hb : b < M  ⊢ (So (orb ir U a)) (orb ir U b) = dl a b
  by_cases e : ir a = ir b
  swap; /-> e : ¬ir a = ir b -/ rw [So_inv.orth (i4 a) (i4 b) (orb_cov G i4 a) (orb_cov G i4 b) e, dl, if_neg (by rintro rfl; /-> hb : a < M;  e : ¬ir a = ir a  ⊢ False -/ exact e rfl)]
  --> e : ir a = ir b
  have := (orbitals_of_gramSchmidt (n := mo (ir a)) (M := san (ir a)) (b := fun j => (sal (sao (ir a) + j)).f) (U := V (ir a)) (fun _ _ => TS.tr _)
    (fun p q => saS (ir a) (sar (sao (ir a) + p)) (sar (sao (ir a) + q))) (C (ir a)) (W (ir a))
    (fun p hp q hq => by
      --> p : ℕ;  hp : p < san (ir a);  q : ℕ;  hq : q < san (ir a)
      --> ⊢ ∫ (y : Space), (sal (sao (ir a) + p)).f y * (sal (sao (ir a) + q)).f y = saS (ir a) (sar (sao (ir a) + p)) (sar (sao (ir a) + q))
      rw [← So_eq, sal, sal, (sa_ok G (i4 a) hp).2, (sa_ok G (i4 a) hq).2, So_inv.PP (i4 a)]
      --> ⊢ ↑4 * ∑ g ∈ range 4, chi (ir a) g * (So (gm (sar (sao (ir a) + p)))) ((R4.ρ g) (gm (sar (sao (ir a) + q)))) = …
      simp only [← So_K (cl_one _) (cl_one _), Nat.cast_ofNat]; /-> ⊢ 4 * ∑ x ∈ range 4, chi (ir a) x * kv kov (cl1 (sar (sao (ir a) + p))) (cl1 (sar (sao (ir a) + q))) x = … -/ rfl)
    (fun j hj i hi => by rw [hW, if_pos (by omega)]) (hV _) (pos _ (i4 a))).overlap _ (inj a ha).1 _ (e ▸ (inj b hb).1)
  --> this : ∫ (y : Space), combine (san (ir a)) (fun j => (sal (sao (ir a) + j)).f) (V (ir a)) (ok a) y * combine (san (ir a)) (fun j => (sal (sao (ir a) + j)).f) (V (ir a)) (ok b) y = if ok a = ok b then 1 else 0
  simp only [So_eq, orb, f_sum, f_smul, hU, ← e]
  --> ⊢ ∫ (x : Space), (∑ i ∈ range (san (ir a)), V (ir a) (ok a) i * (sal (sao (ir a) + i)).f x) * ∑ i ∈ range (san (ir a)), V (ir a) (ok b) i * (sal (sao (ir a) + i)).f x = dl a b
  refine this.trans (if_congr ?_ rfl rfl); have := (inj a ha).2 b hb; /-> this : a = b ∨ ir a ≠ ir b ∨ ok a ≠ ok b  ⊢ ok a = ok b ↔ a = b -/ grind

theorem eri (K : Ker) {k} (hk : HasK K.B k) {M} (hM : M ≤ nP) {E0 E1 H2 : ℕ → ℕ → ℝ} {H1 J1 J2 : ℕ → ℕ → ℕ → ℝ} {ER : ℕ → ℕ → ℕ → ℕ → ℝ}
    (e0 : ∀ w t, E0 w t = kv k (rwc w) (rwc (cnw (trp t) (trq t))) (cne (trp t) (trq t)))
    (e1 : ∀ w t, E1 w t = ∑ g ∈ range 4, chi (sah (trp t)) g * ∑ e ∈ range 4, chi (sah (trq t)) e * E0 w (tri (cix (sar (trp t)) g) (cix (sar (trq t)) e)))
    (h1 : ∀ w b s, H1 w b s = ∑ j ∈ range (san (ir b)), U b j * E1 w (tri s (sao (ir b) + j)))
    (h2 : ∀ t w, H2 t w = ∑ j ∈ range (san (ir (trp t))), U (trp t) j * H1 w (trq t) (sao (ir (trp t)) + j))
    (j1 : ∀ t r s, J1 t r s = ∑ g ∈ range 4, chi (sah s) g * (chi (xr (ir (trp t)) (ir (trq t))) (cne (cix r 0) (cix (sar s) g)) * H2 t (cnw (cix r 0) (cix (sar s) g))))
    (j2 : ∀ t b r, J2 t b r = ∑ j ∈ range (san (ir b)), U b j * J1 t r (sao (ir b) + j))
    (er : ∀ a b c d, ER a b c d = if xr (ir a) (ir b) = xr (ir c) (ir d) then 4 * ∑ j ∈ range (san (ir c)), U c j * J2 (tri a b) d (sar (sao (ir c) + j)) else 0)
    {a b} (ha : a < M) (hb : b < M) (c d) : ER a b c d = K.B (ml (orb ir U a) (orb ir U b)) (ml (orb ir U c) (orb ir U d)) := by
  let B (f : TS) : BF TS := ml.compr₂ (K.B f)
  have be (f u w) : B f u w = K.B f (ml u w) := rfl
  have x4 (a b) := g4.lt _ (i4 a) _ (i4 b)
  --> x4 : ∀ (a b : ℕ), xr (ir a) (ir b) < 4
  have cv (a b) := cov_ml (i4 a) (i4 b) (orb_cov (U := U) G i4 a) (orb_cov (U := U) G i4 b)
  --> cv : ∀ (a b : ℕ), (ml (orb ir U a)) (orb ir U b) ∈ R4.Cov (xr (ir a) (ir b))
  have A0 (w) {p q} (hp : p < nP) (hq : q < nP) : E0 w (tri p q) = B (row w) (gp p) (gp q) := by
    obtain ⟨a, b, c⟩ := tri_eq G le_rfl hp hq gp
    --> ha : a✝ < M;  hb : b✝ < M;  a : trp (tri p q) < nP;  b : trq (tri p q) < nP
    --> c : (ml (gp (trp (tri p q)))) (gp (trq (tri p q))) = (ml (gp p)) (gp q)
    rw [be, ← c, (can_ml G a b).2, e0]; /-> ⊢ kv k (rwc w) (rwc (cnw (trp (tri p q)) (trq (tri p q)))) (cne (trp (tri p q)) (trq (tri p q))) = (K.B (row w)) ((R4.ρ (cne (trp (tri p q)) (trq (tri p q)))) (row (cnw (trp (tri p q)) (trq (tri p q))))) -/ exact hk (cl_two ..) (cl_two ..) _
  have A1 (w) {p q} (hp : p < nP) (hq : q < nP) : E1 w (tri p q) = B (row w) (sal p) (sal q) := by
    obtain ⟨a, b, c⟩ := tri_eq G le_rfl hp hq sal
    --> ha : a✝ < M;  hb : b✝ < M;  a : trp (tri p q) < nP;  b : trq (tri p q) < nP
    --> c : (ml (sal (trp (tri p q)))) (sal (trq (tri p q))) = (ml (sal p)) (sal q)
    rw [be, ← c, ← be, sal_eq G a, sal_eq G b, bsum, e1]; sc g hg; congr 1; sc e he
    --> g : ℕ;  hg : g < 4;  e : ℕ;  he : e < 4
    --> ⊢ chi (sah (trq (tri p q))) e * E0 w (tri (cix (sar (trp (tri p q))) g) (cix (sar (trq (tri p q))) e)) = chi (sah (trq (tri p q))) e * ((B (row w)) (gp (cix (sar (trp (tri p q))) g))) (gp (cix (sar (trq (tri p q))) e))
    rw [A0 _ (cix_lt G (sar_lt G a) hg) (cix_lt G (sar_lt G b) he)]
  have A2 (t w) : H2 t w = K.B (ml (orb ir U (trp t)) (orb ir U (trq t))) (row w) := by
    rw [K.comm, ← be, orb, orb, bsum, h2]; sc i hi; rw [h1]; congr 1; sc j hj
    --> i : ℕ;  hi : i < san (ir (trp t));  j : ℕ;  hj : j < san (ir (trq t))
    --> ⊢ U (trq t) j * E1 w (tri (sao (ir (trp t)) + i) (sao (ir (trq t)) + j)) = U (trq t) j * ((B (row w)) (sal (sao (ir (trp t)) + i))) (sal (sao (ir (trq t)) + j))
    rw [A1 _ (sa_ok G (i4 _) hi).1 (sa_ok G (i4 _) hj).1]
  have A3 (t) {r s} (hr : r < nR) (hs : s < nP) : J1 t r s = B (ml (orb ir U (trp t)) (orb ir U (trq t))) (gm r) (sal s) := by
    rw [j1, sal_eq G hs, bsumr]; sc g hg
    --> g : ℕ;  hg : g < 4
    --> ⊢ chi (sah s) g * (chi (xr (ir (trp t)) (ir (trq t))) (cne (cix r 0) (cix (sar s) g)) * H2 t (cnw (cix r 0) (cix (sar s) g))) = chi (sah s) g * … (gp (cix (sar s) g))
    obtain ⟨x, y⟩ := can_ml G (cix_lt G hr four_pos) (cix_lt G (sar_lt G hs) hg)
    --> x : cne (cix r 0) (cix (sar s) g) < 4
    --> y : (ml (gp (cix r 0))) (gp (cix (sar s) g)) = (R4.ρ (cne (cix r 0) (cix (sar s) g))) (row (cnw (cix r 0) (cix (sar s) g)))
    rw [A2, ← K.inv.right (cv _ _) x, ← y, gp_cix G (hr.trans_le G.1.1) four_pos, gam, R4.one, be]
  have m (f) : ml (R4.P (ir c) f) (orb ir U d) = R4.P (xr (ir c) (ir d)) (ml f (orb ir U d)) := by
    simp only [R4.P_eq, map_sum, LinearMap.sum_apply]; sc g hg
    --> g : ℕ;  hg : g < 4
    --> ⊢ (ml (chi (ir c) g • (R4.ρ g) f)) (orb ir U d) = chi (xr (ir c) (ir d)) g • (R4.ρ g) ((ml f) (orb ir U d))
    simp [rho_ml, orb_cov G i4 d g hg, g4.chi' hg (i4 c) (i4 d), smul_smul, mul_assoc, chi_sq]
  rw [er, orb_P G i4 c, m, K.inv.fold (x4 c d) (x4 a b) (cv a b), ← be, orb.eq_1 ir U d, bsum, Nat.cast_ofNat]
  --> ⊢ (if xr (ir a) (ir b) = xr (ir c) (ir d) then 4 * ∑ j ∈ range (san (ir c)), U c j * J2 (tri a b) d (sar (sao (ir c) + j)) else 0) = if xr (ir c) (ir d) = xr (ir a) (ir b) then 4 * ∑ i ∈ range (san (ir c)), U c i * ∑ j ∈ range (san (ir d)), U d j * ((B ((ml (orb ir U a)) (orb ir U b))) (gm (sar (sao (ir c) + i)))) (sal (sao (ir d) + j)) else 0
  refine if_congr eq_comm ?_ rfl
  --> ⊢ 4 * ∑ j ∈ range (san (ir c)), U c j * J2 (tri a b) d (sar (sao (ir c) + j)) = 4 * ∑ i ∈ range (san (ir c)), U c i * ∑ j ∈ range (san (ir d)), U d j * ((B ((ml (orb ir U a)) (orb ir U b))) (gm (sar (sao (ir c) + i)))) (sal (sao (ir d) + j))
  congr 1; sc i hi; rw [j2]; congr 1; sc j hj
  --> i : ℕ;  hi : i < san (ir c);  j : ℕ;  hj : j < san (ir d)
  --> ⊢ U d j * J1 (tri a b) (sar (sao (ir c) + i)) (sao (ir d) + j) = …
  rw [A3 _ (sar_lt G (sa_ok G (i4 _) hi).1) (sa_ok G (i4 _) hj).1, (tri_eq G hM ha hb _).2.2]
end X
end
end

-- Module Pot
def Pot.Facts : Prop :=
  (((0 : ℕ) < (Numerics.«nRad»)) ∧ (((Numerics.«rad» (0 : ℕ)) = (0 : ℝ)) ∧ ((Numerics.«rad» (Numerics.«nRad»)) = (0 : ℝ)))) ∧
  (∀ «a» : ℕ, «a» < (6 : ℕ) → (((0 : ℝ) < (Numerics.«nuD» «a»)) ∧ ((∀ «j» : ℕ, «j» < (Numerics.«nuN» «a») → (((Numerics.«nui» «a» «j») < … (the rest restates the numerics in Lean)
section
noncomputable section
namespace X
open Finset Numerics QM Real
theorem sum_lt {A} [AddCommMonoid A] {n N : ℕ} (h : n ≤ N) (f : ℕ → A) : ∑ i ∈ range N, (if i < n then f i else 0) = ∑ i ∈ range n, f i := by
  rw [← sum_filter]; congr 1; ext; simp; omega
theorem gather {V} [AddCommGroup V] [Module ℝ V] {n N : ℕ} {ix : ℕ → ℕ} (h : ∀ k < n, ix k < N) (c : ℕ → ℝ) (v : ℕ → V) :
    ∑ m ∈ range N, (∑ k ∈ range n, dl (ix k) m * c k) • v m = ∑ k ∈ range n, c k • v (ix k) := by
  simp only [sum_smul]; rw [sum_comm]; sc k hk; /-> k : ℕ;  hk : k < n  ⊢ ∑ x ∈ range N, (dl (ix k) x * c k) • v x = c k • v (ix k) -/ simp [dl, ite_smul, h k hk]
def KK : Ker := gker nK Kco Ka fun _ => abs_nonneg _
def Kp : Ker := gker (nPk + 1) (fun j => if j < nPk then Pco j else dPb nPk) (fun j => if j < nPk then Pb j else 0) fun j => by
  --> ⊢ 0 ≤ if j < nPk then Pb j else 0
  split; /-> h✝ : j < nPk  ⊢ 0 ≤ Pb j -/ exacts [abs_nonneg _, le_rfl]
def Ks : Ker := ⟨fun r => 1 / r - KK.k r + vee, (Kc.w.sub KK.w).add (by fun_prop)⟩
theorem find_cell (g : ℕ → ℝ) (x : ℝ) (h0 : g 0 ≤ x) (m : ℕ) : g m ≤ x ∨ ∃ i < m, g i ≤ x ∧ x < g (i + 1) := by
  induction m with
  | zero => exact .inl h0
  | succ m ih =>
    rcases ih with h | ⟨i, a, b⟩
    · exact (le_or_gt _ _).imp id fun k => ⟨m, by omega, h, k⟩
    · exact .inr ⟨i, by omega, b⟩
theorem Kp_Ks (F : Pot.Facts) (r) (hr : r > 0) : 0 < Kp.k r ∧ 1 ≤ Kp.k r * Ks.k r := by
  obtain ⟨-, -, ⟨n0, z0, z1⟩, C, -⟩ := F
  --> n0 : 0 < nRp;  z0 : radp 0 = 0;  z1 : radp nRp = 0
  --> C : ∀ i < nRp, 0 ≤ radp i ∧ 0 < ppa i ∧ 0 < ppa i + ppA i 1 ∧ 1 ≤ ppa i * ppb i ∧ 1 ≤ (ppa i + ppA i 1) * (ppb i + ppB i 1)
  obtain ⟨i, hi, a, b⟩ : ∃ i < nRp, radp i ≤ r ∧ (radp i < radp (i + 1) → r ≤ radp (i + 1)) := by
    rcases find_cell radp r (by linarith) (nRp - 1) with h | ⟨i, a, b, c⟩
    --> h : radp (nRp - 1) ≤ r
    · refine ⟨_, by omega, h, ?_⟩; rw [Nat.sub_add_cancel n0, z1]; intro k; /-> k : radp (nRp - 1) < 0  ⊢ r ≤ 0 -/ linarith [(C (nRp - 1) (by omega)).1]
    --> i : ℕ;  a : i < nRp - 1;  b : radp i ≤ r;  c : r < radp (i + 1)
    · exact ⟨i, by omega, b, fun _ => c.le⟩
  obtain ⟨r0, a0, a1, p0, p1⟩ := C i hi
  --> r0 : 0 ≤ radp i;  a0 : 0 < ppa i;  a1 : 0 < ppa i + ppA i 1;  p0 : 1 ≤ ppa i * ppb i
  --> p1 : 1 ≤ (ppa i + ppA i 1) * (ppb i + ppB i 1)
  have A := (Minorant.sum (r₀ := 0) (n := 5) fun j (_ : j < nPk) => minorant_gaussian (a := Pb j) (Pco j) (abs_nonneg _)) _ _ r le_rfl r0 hr a b
  --> A : ∑ k ∈ range (5 + 1), (fun r R k => ∑ j ∈ range nPk, qm_below_gaussian (Pco j) (Pb j) 5 r R k) (radp i) (radp (i + 1)) k * (if radp i < radp (i + 1) then (r ^ 2 - radp i ^ 2) / (radp (i + 1) ^ 2 - radp i ^ 2) else 0) ^ k ≤ (fun x => ∑ j ∈ range nPk, Pco j * rexp (-Pb j * x ^ 2)) r
  have B := ((minorant_poles 0 1 (by simp)).add (Minorant.sum (r₀ := 0) (n := 5) fun j (_ : j < nK) => minorant_gaussian (a := Ka j) (-Kco j) (abs_nonneg _))) _ _ r le_rfl r0 hr a b
  --> B : ∑ k ∈ range (5 + 1), (fun r R k => qm_below_poles 0 1 5 r R k + ∑ j ∈ range nK, qm_below_gaussian (-Kco j) (Ka j) 5 r R k) (radp i) (radp (i + 1)) k * (if radp i < radp (i + 1) then (r ^ 2 - radp i ^ 2) / (radp (i + 1) ^ 2 - radp i ^ 2) else 0) ^ k ≤ (fun x => 0 / x ^ 2 + 1 / x + ∑ j ∈ range nK, -Kco j * rexp (-Ka j * x ^ 2)) r
  have T : (if radp i < radp (i + 1) then (r ^ 2 - radp i ^ 2) / (radp (i + 1) ^ 2 - radp i ^ 2) else 0) ∈ Set.Icc (0:ℝ) 1 := by
    split_ifs with h; swap; /-> h : ¬radp i < radp (i + 1)  ⊢ 0 ∈ Set.Icc 0 1 -/ simp
    --> h : radp i < radp (i + 1)  ⊢ (r ^ 2 - radp i ^ 2) / (radp (i + 1) ^ 2 - radp i ^ 2) ∈ Set.Icc 0 1
    have := b h; /-> this : r ≤ radp (i + 1) -/ exact ⟨div_nonneg (by nlinarith) (by nlinarith), div_le_one_of_le₀ (by nlinarith) (by nlinarith)⟩
  generalize (if radp i < radp (i + 1) then (r ^ 2 - radp i ^ 2) / (radp (i + 1) ^ 2 - radp i ^ 2) else 0) = t at A B T
  --> t : ℝ;  A : ∑ k ∈ range (5 + 1), … * t ^ k ≤ …;  B : ∑ k ∈ range (5 + 1), … * t ^ k ≤ …
  --> T : t ∈ Set.Icc 0 1
  have L (P : ℕ → ℝ) (c f : ℝ) (h : ∑ k ∈ range (5 + 1), P k * t ^ k ≤ f) (Q : ℕ → ℝ) (e : ∀ k, Q k = P k + if k = 0 then c else 0) :
      Q 0 + ∑ k ∈ range 4, min 0 (Q (k + 2)) + Q 1 * t ≤ f + c := by
    have : ∑ k ∈ range 4, min 0 (P (k + 2)) ≤ ∑ k ∈ range 4, P (k + 1 + 1) * t ^ (k + 1 + 1) := sum_le_sum fun k _ => by
      --> k : ℕ;  x✝ : k ∈ range 4  ⊢ min 0 (P (k + 2)) ≤ P (k + 1 + 1) * t ^ (k + 1 + 1)
      nlinarith [min_le_left 0 (P (k + 2)), min_le_right 0 (P (k + 2)), pow_nonneg T.1 (k + 1 + 1), pow_le_one₀ (n := k + 1 + 1) T.1 T.2]
    rw [sum_range_succ', sum_range_succ'] at h; simp [e] at h ⊢; /-> h : ∑ k ∈ range 4, P (k + 1 + 1) * t ^ (k + 1 + 1) + P 1 * t + P 0 ≤ f  ⊢ P 0 + c + ∑ x ∈ range 4, min 0 (P (x + 2)) + P 1 * t ≤ f + c -/ linarith
  have A : ppa i + ppA i 1 * t ≤ Kp.k r := (L _ (dPb nPk) _ A (ppA i) fun _ => rfl).trans_eq (by
    --> ⊢ (fun x => ∑ j ∈ range nPk, Pco j * rexp (-Pb j * x ^ 2)) r + dPb nPk = Kp.k r
    simp only [Kp, gker, sum_range_succ]; congr 1; swap; simp; sc j hj; /-> j : ℕ;  hj : j < nPk  ⊢ Pco j * rexp (-Pb j * r ^ 2) = (if j < nPk then Pco j else dPb nPk) * rexp ((-if j < nPk then Pb j else 0) * r ^ 2) -/ simp [hj])
  have B : ppb i + ppB i 1 * t ≤ Ks.k r := (L _ vee _ B (ppB i) fun _ => rfl).trans_eq (by simp [Ks, KK, gker]; /-> ⊢ r⁻¹ + -∑ x ∈ range nK, Kco x * rexp (-(Ka x * r ^ 2)) = r⁻¹ - ∑ x ∈ range nK, Kco x * rexp (-(Ka x * r ^ 2)) -/ ring)
  have P : 0 < Kp.k r := by
    rcases le_total 0 (ppA i 1) with h | h <;> nlinarith [T.1, T.2]
  generalize Kp.k r = p at *
  --> p : ℝ;  A : ppa i + ppA i 1 * t ≤ p;  P : 0 < p  ⊢ 0 < p ∧ 1 ≤ p * Ks.k r
  have k {a b : ℝ} (h : 0 < a) (h' : 1 ≤ a * b) : 0 ≤ a + p ^ 2 * b - 2 * p :=
    nonneg_of_mul_nonneg_right (by nlinarith only [sq_nonneg (a - p), mul_le_mul_of_nonneg_left h' (sq_nonneg p)]) h
  refine ⟨P, le_of_mul_le_mul_left ?_ P⟩
  --> ⊢ p * 1 ≤ p * (p * Ks.k r)
  linarith [mul_nonneg (sub_nonneg.2 T.2) (k a0 p0), mul_nonneg T.1 (k a1 p1), mul_le_mul_of_nonneg_left B (sq_nonneg p)]

theorem gd_eq (i j g) : gd i j g = ‖gc i - rf g (gc j)‖ ^ 2 := dd_eq (cl1 i) (cl1 j) g
theorem rf_rf {g e} (hg : g < 4) (he : e < 4) (x) : rf g (rf e x) = rf (xr g e) x := by
  ext k; simp only [rf_ap]; /-> k : Fin 3  ⊢ sg g k * (sg e k * x.ofLp k) = sg (xr g e) k * x.ofLp k -/ fin_cases k <;> simp [sg, g4.chi _ hg he] <;> ring
theorem modes (F : Pot.Facts) (x : Config 24) (z : ℕ × ℕ → ℝ) :
    2 * ∑ a ∈ range nMo ×ˢ range 4, (∑ i, (gam (nF + moi a.1) a.2).f (x i)) * z a -
      ∑ a ∈ range nMo ×ˢ range 4, ∑ b ∈ range nMo ×ˢ range 4, mok a.1 b.1 (xr a.2 b.2) * (z a * z b) ≤
    2 * ∑ i, ∑ j ∈ Iio i, KK.k ‖x i - x j‖ + 24 * ∑ s ∈ range nK, Kco s := by
  obtain ⟨-, -, -, -, ⟨kp, ok⟩, -⟩ := F
  --> kp : ∀ s < nK, 0 < Kco s;  ok : ∀ k < nMo, mos k < nK ∧ moi k < nO ∧ ga (nF + moi k) = Ka (mos k)
  have mm (a : ℕ × ℕ) (h : a ∈ range nMo ×ˢ range 4) : a.1 < nMo ∧ a.2 < 4 := by simpa using h
  generalize range nMo ×ˢ range 4 = T at *
  --> T : Finset (ℕ × ℕ);  mm : ∀ a ∈ T, a.1 < nMo ∧ a.2 < 4  ⊢ 2 * ∑ a ∈ T, … - ∑ a ∈ T, ∑ b ∈ T, … ≤ …
  have A := sum_le_sum fun s hs => mul_le_mul_of_nonneg_left ((posKernel_gaussian (a := Ka s) (abs_nonneg _)).onsager x T
    (fun a => dl (mos a.1) s * z a / Kco s) fun a => rf a.2 (gc (nF + moi a.1))) (kp s (mr hs)).le
  have e1 : ∑ s ∈ range nK, Kco s * ∑ i, ∑ a ∈ T, dl (mos a.1) s * z a / Kco s * exp (-Ka s * ‖x i - rf a.2 (gc (nF + moi a.1))‖ ^ 2) =
      ∑ a ∈ T, (∑ i, (gam (nF + moi a.1) a.2).f (x i)) * z a := by
    simp only [mul_sum]; rw [sum_comm_cycle]; sc a ha; rw [sum_comm, sum_mul]; sc i hi
    --> a : ℕ × ℕ;  ha : a ∈ T;  i : Fin 24;  hi : i ∈ univ
    --> ⊢ ∑ x_1 ∈ range nK, Kco x_1 * (dl (mos a.1) x_1 * z a / Kco x_1 * rexp (-Ka x_1 * …)) = (gam (nF + moi a.1) a.2).f (x i) * z a
    obtain ⟨p, -, q⟩ := ok _ (mm a ha).1; have := kp _ p
    --> p : mos a.1 < nK;  q : ga (nF + moi a.1) = Ka (mos a.1);  this : 0 < Kco (mos a.1)
    rw [sum_eq_single_of_mem _ (rm p) fun b _ h => by simp [dl, h.symm]]
    --> ⊢ Kco (mos a.1) * (dl (mos a.1) (mos a.1) * z a / Kco (mos a.1) * rexp (-Ka (mos a.1) * …)) = …
    simp only [f_rho, f_gm, rf_norm, q, dl, if_true]; /-> ⊢ Kco (mos a.1) * (1 * z a / Kco (mos a.1) * …) = rexp (-Ka (mos a.1) * ‖x i - (rf a.2) (gc (nF + moi a.1))‖ ^ 2) * z a -/ field_simp
  have e2 : ∑ s ∈ range nK, Kco s * ∑ a ∈ T, ∑ b ∈ T, dl (mos a.1) s * z a / Kco s * exp (-Ka s * ‖rf a.2 (gc (nF + moi a.1)) - rf b.2 (gc (nF + moi b.1))‖ ^ 2) * (dl (mos b.1) s * z b / Kco s) =
      ∑ a ∈ T, ∑ b ∈ T, mok a.1 b.1 (xr a.2 b.2) * (z a * z b) := by
    simp only [mul_sum]; rw [← sum_comm_cycle]; sc a ha; sc b hb
    --> a : ℕ × ℕ;  ha : a ∈ T;  b : ℕ × ℕ;  hb : b ∈ T
    --> ⊢ ∑ z_1 ∈ range nK, Kco z_1 * (dl (mos a.1) z_1 * z a / Kco z_1 * rexp (-Ka z_1 * …) * (dl (mos b.1) z_1 * z b / Kco z_1)) = …
    obtain ⟨p, -, q⟩ := ok _ (mm a ha).1; have := kp _ p
    --> p : mos a.1 < nK;  q : ga (nF + moi a.1) = Ka (mos a.1);  this : 0 < Kco (mos a.1)
    rw [sum_eq_single_of_mem _ (rm p) fun b _ h => by simp [dl, h.symm], rf_norm, rf_rf (mm a ha).2 (mm b hb).2, mok, gd_eq, dl_comm (mos b.1), dl_eq, if_pos rfl]; /-> ⊢ Kco (mos a.1) * (1 * z a / Kco (mos a.1) * rexp (-Ka (mos a.1) * ‖gc (nF + moi a.1) - (rf (xr a.2 b.2)) (gc (nF + moi b.1))‖ ^ 2) * (dl (mos a.1) (mos b.1) * z b / Kco (mos a.1))) = dl (mos a.1) (mos b.1) * rexp (-Ka (mos a.1) * ‖gc (nF + moi a.1) - (rf (xr a.2 b.2)) (gc (nF + moi b.1))‖ ^ 2) / Kco (mos a.1) * (z a * z b) -/ field_simp
  have e3 : ∑ s ∈ range nK, Kco s * ∑ i, ∑ j ∈ Iio i, exp (-Ka s * ‖x i - x j‖ ^ 2) = ∑ i, ∑ j ∈ Iio i, KK.k ‖x i - x j‖ := by
    simp only [mul_sum]; rw [sum_comm]; sc i hi; /-> i : Fin 24;  hi : i ∈ univ  ⊢ ∑ x_1 ∈ range nK, ∑ i_1 < i, Kco x_1 * rexp (-Ka x_1 * ‖x i - x i_1‖ ^ 2) = ∑ j < i, KK.k ‖x i - x j‖ -/ exact sum_comm
  simp only [sum_sub_distrib, mul_sub, ← mul_div_assoc _ _ (2:ℝ), ← sum_div _ _ (2:ℝ)] at A
  rw [e1, e2, e3] at A
  --> A : ∑ a ∈ T, (∑ i, (gam (nF + moi a.1) a.2).f (x i)) * z a - (∑ i ∈ range nK, Kco i * ∑ i_1, rexp (-Ka i * ‖x i_1 - x i_1‖ ^ 2)) / 2 - (∑ a ∈ T, ∑ b ∈ T, mok a.1 b.1 (xr a.2 b.2) * (z a * z b)) / 2 ≤ ∑ i, ∑ j < i, KK.k ‖x i - x j‖
  simp only [sub_self, norm_zero, zero_pow two_ne_zero, mul_zero, exp_zero, sum_const, card_univ, Fintype.card_fin, nsmul_eq_mul, ← sum_mul, Nat.cast_ofNat] at A
  --> A : … - (∑ i ∈ range nK, Kco i) * (24 * 1) / 2 - … ≤ ∑ i, ∑ j < i, KK.k ‖x i - x j‖
  linarith

def sy (m : ℕ) : TS := R4.P 0 (gm (nF + m))
theorem f_sy (m x) : (sy m).f x = ∑ g ∈ range 4, exp (-ga (nF + m) * ‖x - rf g (gc (nF + m))‖ ^ 2) := by simp [sy, R4.P_eq, f_gm, rf_norm]
def Vt : TS := ∑ m ∈ range nO, vco m • sy m
def Vh : TS := ∑ k ∈ range nMo, moc k • sy (moi k)
def nuR (a : ℕ) : Space := !₂[nuX a 0, nuX a 1, nuX a 2]
theorem nuclei_eq : nuclei = nucleiOf 6 nuZ nuX := rfl
def Vf (x : Space) : ℝ := kap0 + Vh.f x - ∑ a ∈ range 6, nuZ a / ‖x - nuR a‖
theorem Vf_w : Weight Vf := by unfold Vf; /-> ⊢ Weight fun x => kap0 + Vh.f x - ∑ a ∈ range 6, nuZ a / ‖x - nuR a‖ -/ fun_prop
def Vm : TS →ₗ[ℝ] TS := kap • LinearMap.id + ml Vt
theorem Vm_eq (u) : Vm u = kap • u + ml Vt u := rfl
theorem Vm_int (u) : So (Vm u) u = ∫ x, (kap + Vt.f x) * u.f x ^ 2 := by
  rw [So_eq]; congr 1; ext; simp only [Vm_eq, f_add, f_smul, f_ml]; /-> x✝ : Space  ⊢ (kap * u.f x✝ + Vt.f x✝ * u.f x✝) * u.f x✝ = (kap + Vt.f x✝) * u.f x✝ ^ 2 -/ ring
def Hb : BF TS := tau • Tk + So ∘ₗ Vm
theorem Hb_eq (u w) : Hb u w = tau * Tk u w + So (Vm u) w := rfl
theorem Hb_le (F : Pot.Facts) (u : TS) : Hb u u ≤ form₁ Vf u.f u.f := by
  obtain ⟨⟨n0, z0, z1⟩, C, -, -, ⟨-, ok⟩, -⟩ := F
  --> n0 : 0 < nRad;  z0 : rad 0 = 0;  z1 : rad nRad = 0
  --> C : ∀ a < 6, 0 < nuD a ∧ (∀ j < nuN a, nui a j < nO ∧ own (nF + nui a j) = a) ∧ ∀ i < nRad, -nuK a ≤ nuP a (rad i) (rad (i + 1)) 0 + ∑ k ∈ range 6, min 0 (nuP a (rad i) (rad (i + 1)) (k + 1))
  --> ok : ∀ k < nMo, mos k < nK ∧ moi k < nO ∧ ga (nF + moi k) = Ka (mos k)
  have hV : Vt = Vh - ∑ a ∈ range 6, ∑ j ∈ range (nuN a), nuc a j • sy (nui a j) := by
    simp only [Vt, vco, sub_smul, sum_sub_distrib]; rw [gather fun k hk => (ok k hk).2.1]; congr 1
    --> ⊢ ∑ x ∈ range nO, (∑ a ∈ range 6, ∑ j ∈ range (nuN a), dl (nui a j) x * nuc a j) • sy x = …
    simp only [sum_smul (s := range 6)]; rw [sum_comm]; sc a ha; /-> a : ℕ;  ha : a < 6  ⊢ ∑ x ∈ range nO, (∑ j ∈ range (nuN a), dl (nui a j) x * nuc a j) • sy x = … -/ exact gather (fun j hj => ((C a ha).2.1 j hj).1) _ _
  have H (R : Space) : ∫ x, 1 / ‖x - R‖ ^ 2 * u.f x ^ 2 ≤ 8 * Tk u u := by
    obtain ⟨F, hF⟩ := u.tr.exists_approximates
    --> F : ℕ → Space → ℝ;  hF : Approximates F u.f
    have := le_of_tendsto_of_tendsto' (hF.value.sq.integral_mul (V := fun x => 1 / ‖x - R‖ ^ 2) (by fun_prop)) (hF.gradSq.integral.const_mul 4) fun n => hardy (hF.test n) R
    --> this : ∫ (x : Space), 1 / ‖x - R‖ ^ 2 * u.f x ^ 2 ≤ 4 * ∫ (x : Space), gradSq u.f x
    rw [Tk_self]; /-> ⊢ ∫ (x : Space), 1 / ‖x - R‖ ^ 2 * u.f x ^ 2 ≤ 8 * ((∫ (x : Space), gradSq u.f x) / 2) -/ linarith
  have P : ∀ᵐ x, kap + Vt.f x ≤ Vf x + ∑ a ∈ range 6, ∑ g ∈ range 4, nuD a * (1 / ‖x - rf g (nuR a)‖ ^ 2) := by
    filter_upwards [ae_all_iff.2 fun a : ℕ => ae_all_iff.2 fun g : ℕ => volume.ae_ne (rf g (nuR a))] with x hx
    --> x : Space;  hx : ∀ (i i_1 : ℕ), x ≠ (rf i_1) (nuR i)
    have A := sum_le_sum fun a ha => sum_le_sum (s := range 4) fun g _ =>
      ((minorant_poles (nuD a) (-nuW a) (.inl (C a (mr ha)).1)).add (.sum fun j (_ : j < nuN a) => minorant_gaussian (nuc a j) (ga_pos (nF + nui a j)).le)).le (n := 6) (g := rad)
        (C a (mr ha)).2.2 n0 z0.ge (norm_sub_pos_iff.2 (hx a g)) (z0.trans_le (norm_nonneg _)) (.inl z1)
    --> A : ∑ i ∈ range 6, ∑ i_1 ∈ range 4, -nuK i ≤ ∑ i ∈ range 6, ∑ i_1 ∈ range 4, (nuD i / ‖x - (rf i_1) (nuR i)‖ ^ 2 + -nuW i / ‖x - (rf i_1) (nuR i)‖ + ∑ j ∈ range (nuN i), nuc i j * rexp (-ga (nF + nui i j) * ‖x - (rf i_1) (nuR i)‖ ^ 2))
    have e1 : ∑ a ∈ range 6, ∑ g ∈ range 4, -nuW a / ‖x - rf g (nuR a)‖ = -∑ a ∈ range 6, nuZ a / ‖x - nuR a‖ := by
      have this (g a : ℕ) : rf g (nuR a) = !₂[chi 1 g * nuX a 0, 0, nuX a 2] := by
        ext k; simp only [rf_ap]; /-> k : Fin 3  ⊢ sg g k * (nuR a).ofLp k = ![chi 1 g * nuX a 0, 0, nuX a 2] k -/ fin_cases k <;> simp [sg, nuR, nuX]
      simp only [this]; simp [sum_range_succ, nuW, nuZ, nuR, nuX, chi, par]; ring
    have e2 : ∑ a ∈ range 6, ∑ g ∈ range 4, ∑ j ∈ range (nuN a), nuc a j * exp (-ga (nF + nui a j) * ‖x - rf g (nuR a)‖ ^ 2) = Vh.f x - Vt.f x := by
      rw [← eq_sub_iff_add_eq.1 hV]; simp only [f_add, f_sum, f_smul, add_sub_cancel_left, f_sy, mul_sum]; sc a ha; rw [sum_comm]; sc j hj
      --> a : ℕ;  ha : a < 6;  j : ℕ;  hj : j < nuN a
      --> ⊢ ∑ x_1 ∈ range 4, nuc a j * rexp (-ga (nF + nui a j) * ‖x - (rf x_1) (nuR a)‖ ^ 2) = ∑ i ∈ range 4, nuc a j * rexp (-ga (nF + nui a j) * ‖x - (rf i) (gc (nF + nui a j))‖ ^ 2)
      simp only [gc, gz, ((C a ha).2.1 j hj).2, if_pos ha, nuR]
    simp only [sum_add_distrib, e1, e2, sum_const, card_range, nsmul_eq_mul, ← mul_sum, sum_neg_distrib, Nat.cast_ofNat] at A
    --> A : 4 * -∑ x ∈ range 6, nuK x ≤ ∑ x_1 ∈ range 6, ∑ x_2 ∈ range 4, nuD x_1 / ‖x - (rf x_2) (nuR x_1)‖ ^ 2 + -∑ a ∈ range 6, nuZ a / ‖x - nuR a‖ + (Vh.f x - Vt.f x)
    simp only [Vf, kap0, mul_one_div]; /-> ⊢ kap + Vt.f x ≤ kap + 4 * ∑ a ∈ range 6, nuK a + Vh.f x - ∑ a ∈ range 6, nuZ a / ‖x - nuR a‖ + ∑ x_1 ∈ range 6, ∑ x_2 ∈ range 4, nuD x_1 / ‖x - (rf x_2) (nuR x_1)‖ ^ 2 -/ linarith
  have w := Vf_w
  --> w : Weight Vf
  have I := integral_mono_ae (f := fun x => (kap + Vt.f x) * u.f x ^ 2) (g := fun x => Vf x * u.f x ^ 2 + ∑ a ∈ range 6, ∑ g ∈ range 4, nuD a * (1 / ‖x - rf g (nuR a)‖ ^ 2 * u.f x ^ 2))
    (μ := volume) (by fun_prop) (by fun_prop) (P.mono fun x h => (mul_le_mul_of_nonneg_right h (sq_nonneg (u.f x))).trans_eq (by simp only [add_mul, sum_mul, mul_assoc]))
  --> I : ∫ (x : Space), (kap + Vt.f x) * u.f x ^ 2 ≤ ∫ (x : Space), Vf x * u.f x ^ 2 + ∑ a ∈ range 6, ∑ g ∈ range 4, nuD a * (1 / ‖x - (rf g) (nuR a)‖ ^ 2 * u.f x ^ 2)
  simp (disch := fun_prop) only [integral_add, integral_finsetSum, integral_const_mul] at I
  --> I : … ≤ (∫ (a : Space), Vf a * u.f a ^ 2) + ∑ x ∈ range 6, ∑ x_1 ∈ range 4, nuD x * ∫ (a : Space), 1 / ‖a - (rf x_1) (nuR x)‖ ^ 2 * u.f a ^ 2
  have J := sum_le_sum fun a ha => sum_le_sum (s := range 4) fun g _ => mul_le_mul_of_nonneg_left (H (rf g (nuR a))) (C a (mr ha)).1.le
  --> J : ∑ i ∈ range 6, ∑ i_1 ∈ range 4, nuD i * ∫ (x : Space), 1 / ‖x - (rf i_1) (nuR i)‖ ^ 2 * u.f x ^ 2 ≤ ∑ i ∈ range 6, ∑ i_1 ∈ range 4, nuD i * (8 * (Tk u) u)
  simp only [sum_const, card_range, nsmul_eq_mul, ← mul_sum _ _ ((4:ℕ):ℝ), ← sum_mul] at J; push_cast at J
  --> J : … ≤ 4 * ((∑ i ∈ range 6, nuD i) * (8 * (Tk u) u))
  rw [form₁_self Vf_w u.tr, ← Tk_self, Hb_eq, Vm_int, tau]; /-> ⊢ (1 - 32 * ∑ a ∈ range 6, nuD a) * (Tk u) u + ∫ (x : Space), (kap + Vt.f x) * u.f x ^ 2 ≤ (Tk u) u + ∫ (x : Space), Vf x * u.f x ^ 2 -/ linarith

theorem gLo_le (a c x y : ℝ) {t : ℝ} (h0 : 0 ≤ t) (h1 : 0 ≤ 1 - t) (ha : 0 < a) :
    (1 - t) * gLo a c x y + t * gLo a c y x ≤ exp (-a * ((1 - t) * x + t * y - c) ^ 2) := by
  refine le_trans ?_ (exp_le_exp.2 (show -((1 - t) * (a * (x - c) ^ 2) + t * (a * (y - c) ^ 2)) ≤ _ by
    nlinarith [mul_nonneg (mul_nonneg (mul_nonneg h0 h1) ha.le) (sq_nonneg (x - y))]))
  --> ⊢ (1 - t) * gLo a c x y + t * gLo a c y x ≤ rexp (-((1 - t) * (a * (x - c) ^ 2) + t * (a * (y - c) ^ 2)))
  simp only [gLo, neg_mul]; generalize a * (x - c) ^ 2 = A; generalize a * (y - c) ^ 2 = B
  --> A B : ℝ
  --> ⊢ (1 - t) * (rexp (-A) * max 0 (1 - (A - B) ^ 2 / 4)) + t * (rexp (-B) * max 0 (1 - (B - A) ^ 2 / 4)) ≤ rexp (-((1 - t) * A + t * B))
  rw [show (B - A) ^ 2 = (A - B) ^ 2 by ring]
  --> ⊢ … + t * (rexp (-B) * max 0 (1 - (A - B) ^ 2 / 4)) ≤ rexp (-((1 - t) * A + t * B))
  rcases le_total (1 - (A - B) ^ 2 / 4) 0 with h | h
  --> h : 1 - (A - B) ^ 2 / 4 ≤ 0
  · rw [max_eq_left h]; /-> ⊢ (1 - t) * (rexp (-A) * 0) + t * (rexp (-B) * 0) ≤ rexp (-((1 - t) * A + t * B)) -/ simp [exp_nonneg]
  --> h : 0 ≤ 1 - (A - B) ^ 2 / 4
  have k (A B : ℝ) (h : 0 ≤ 1 - (A - B) ^ 2 / 4) : exp (-A) * (1 - (A - B) ^ 2 / 4) ≤ exp (-(A + B) / 2) * (1 + (B - A) / 2) := by
    rw [show -(A + B) / 2 = -A + (A - B) / 2 by ring, exp_add]
    --> ⊢ rexp (-A) * (1 - (A - B) ^ 2 / 4) ≤ rexp (-A) * rexp ((A - B) / 2) * (1 + (B - A) / 2)
    have p : 0 ≤ 1 + (B - A) / 2 := by nlinarith
    linarith [mul_le_mul_of_nonneg_left (add_one_le_exp ((A - B) / 2)) (mul_nonneg (exp_nonneg (-A)) p)]
  rw [max_eq_right h, show -((1 - t) * A + t * B) = -(A + B) / 2 + (1 - 2 * t) * (B - A) / 2 by ring, exp_add]
  --> ⊢ (1 - t) * (rexp (-A) * (1 - (A - B) ^ 2 / 4)) + t * (rexp (-B) * (1 - (A - B) ^ 2 / 4)) ≤ rexp (-(A + B) / 2) * rexp ((1 - 2 * t) * (B - A) / 2)
  have q := k B A (by linarith); rw [add_comm B A] at q
  --> q : rexp (-B) * (1 - (B - A) ^ 2 / 4) ≤ rexp (-(A + B) / 2) * (1 + (A - B) / 2)
  linarith [mul_le_mul_of_nonneg_left (k A B h) h1, mul_le_mul_of_nonneg_left q h0, mul_le_mul_of_nonneg_left (add_one_le_exp ((1 - 2 * t) * (B - A) / 2)) (exp_nonneg (-(A + B) / 2))]
theorem le_gHi (a c x y : ℝ) {t : ℝ} (h0 : 0 ≤ t) (h1 : 0 ≤ 1 - t) (ha : 0 < a) (xy : x ≤ y) :
    exp (-a * ((1 - t) * x + t * y - c) ^ 2) ≤ (1 - t) * gHi a c x y + t * gHi a c y x := by
  simp only [gHi, show (y - x) ^ 2 = (x - y) ^ 2 by ring, min_eq_left xy, min_eq_right xy, max_eq_left xy, max_eq_right xy]; split
  --> h✝ : a * (x - y) ^ 2 < 1.2345
  --> ⊢ … ≤ (1 - t) * (rexp (-a * (x - c) ^ 2) * rexp (a * (x - y) ^ 2 / 4)) + t * (rexp (-a * (y - c) ^ 2) * rexp (a * (x - y) ^ 2 / 4))
  · simp only [← exp_add]
    --> ⊢ … ≤ (1 - t) * rexp (-a * (x - c) ^ 2 + a * (x - y) ^ 2 / 4) + t * rexp (-a * (y - c) ^ 2 + a * (x - y) ^ 2 / 4)
    refine le_trans (exp_le_exp.2 ?_) (convexOn_exp.2 trivial trivial h1 h0 (by ring)); simp only [smul_eq_mul]
    --> ⊢ -a * ((1 - t) * x + t * y - c) ^ 2 ≤ (1 - t) * … + t * …
    linarith [mul_nonneg ha.le (sq_nonneg ((x - y) * (1 - 2 * t)))]
  --> h✝ : ¬a * (x - y) ^ 2 < 1.2345
  --> ⊢ … ≤ (1 - t) * rexp (-a * max 0 (max (x - c) (c - y)) ^ 2) + t * rexp (-a * max 0 (max (x - c) (c - y)) ^ 2)
  · rw [← add_mul, sub_add_cancel, one_mul, exp_le_exp, ← sq_abs (_ - c)]
    --> ⊢ -a * |(1 - t) * x + t * y - c| ^ 2 ≤ -a * max 0 (max (x - c) (c - y)) ^ 2
    refine mul_le_mul_of_nonpos_left (pow_le_pow_left₀ (le_max_left ..) (max_le (abs_nonneg _) (max_le ?_ ?_)) 2) (by linarith)
    --> ⊢ x - c ≤ |(1 - t) * x + t * y - c|
    · exact le_trans (by nlinarith) (le_abs_self _)
    --> ⊢ c - y ≤ |(1 - t) * x + t * y - c|
    · exact le_trans (by nlinarith) (neg_le_abs _)
def Avg (k : ℕ) (x : ℝ) (w : ℕ → ℝ) (n : ℕ → ℕ) : Prop := (∀ e, 0 ≤ w e) ∧ ∑ e ∈ range 2, w e = 1 ∧ (∀ e, n e < gn k + 1) ∧ ∀ a c, 0 < a → c ≤ gx k (gn k) → (k < 2 ∨ gx k 0 ≤ c) →
  ∑ e ∈ range 2, w e * nLo0 k a c (n e) ≤ exp (-a * (x - c) ^ 2) ∧ exp (-a * (x - c) ^ 2) ≤ ∑ e ∈ range 2, w e * nHi k a c (n e)
theorem exists_avg (k x) (n0 : 0 < gn k) (hx : k < 2 → gx k 0 ≤ x) : ∃ w n, Avg k x w n := by
  have out (i) (hi : i < gn k + 1) (z : ∀ a c, nLo0 k a c i = 0) (h : ∀ c ≤ gx k (gn k), (k < 2 ∨ gx k 0 ≤ c) → (gx k i - c) ^ 2 ≤ (x - c) ^ 2) : ∃ w n, Avg k x w n := by
    refine ⟨fun _ => 1 / 2, fun _ => i, by simp, by simp, fun _ => hi, fun a c ha p q => ⟨by simp [z, exp_nonneg], ?_⟩⟩
    --> a c : ℝ;  ha : 0 < a;  p : c ≤ gx k (gn k);  q : k < 2 ∨ gx k 0 ≤ c
    --> ⊢ rexp (-a * (x - c) ^ 2) ≤ ∑ e ∈ range 2, (fun x => 1 / 2) e * nHi k a c ((fun x => i) e)
    have : exp (-a * (x - c) ^ 2) ≤ nHi k a c i := le_max_of_le_left (exp_le_exp.2 (by nlinarith [h c p q]))
    rw [sum2]; /-> ⊢ rexp (-a * (x - c) ^ 2) ≤ (fun x => 1 / 2) 0 * nHi k a c ((fun x => i) 0) + (fun x => 1 / 2) 1 * nHi k a c ((fun x => i) 1) -/ linarith
  rcases lt_or_ge x (gx k 0) with h | h
  --> h : x < gx k 0
  · have : ¬k < 2 := fun a => (hx a).not_gt h
    exact out 0 (by omega) (by simp only [nLo0, nLo, this]; simp) fun c p q => by have := q.resolve_left this; /-> c : ℝ;  p : c ≤ gx k (gn k);  q : k < 2 ∨ gx k 0 ≤ c;  this : gx k 0 ≤ c  ⊢ (gx k 0 - c) ^ 2 ≤ (x - c) ^ 2 -/ nlinarith
  --> h : gx k 0 ≤ x
  rcases find_cell (gx k) x h (gn k) with h | ⟨i, hi, l, r⟩
  --> h : gx k (gn k) ≤ x
  · exact out (gn k) (by omega) (by simp [nLo0, nLo, n0.ne']) fun c p q => by nlinarith
  --> i : ℕ;  hi : i < gn k;  l : gx k i ≤ x;  r : x < gx k (i + 1)
  obtain ⟨s, t, h1, h0, e, rfl⟩ := (Convex.mem_Icc (l.trans r.le)).1 ⟨l, r.le⟩
  --> s t : ℝ;  h1 : 0 ≤ s;  h0 : 0 ≤ t;  e : s + t = 1
  --> hx : k < 2 → gx k 0 ≤ s * gx k i + t * gx k (i + 1)
  --> out : ∀ i_1 < gn k + 1, (∀ (a c : ℝ), nLo0 k a c i_1 = 0) → (∀ c ≤ gx k (gn k), k < 2 ∨ gx k 0 ≤ c → (gx k i_1 - c) ^ 2 ≤ (s * gx k i + t * gx k (i + 1) - c) ^ 2) → ∃ w n, Avg k (s * gx k i + t * gx k (i + 1)) w n
  --> h : gx k 0 ≤ s * gx k i + t * gx k (i + 1);  l : gx k i ≤ s * gx k i + t * gx k (i + 1)
  --> r : s * gx k i + t * gx k (i + 1) < gx k (i + 1)  ⊢ ∃ w n, Avg k (s * gx k i + t * gx k (i + 1)) w n
  obtain rfl : s = 1 - t := by linarith
  --> ⊢ ∃ w n, Avg k ((1 - t) * gx k i + t * gx k (i + 1)) w n
  refine ⟨fun e => if e = 0 then 1 - t else t, fun e => if e = 0 then i else i + 1, by grind, by simp [sum2], by grind, fun a c ha _ _ => ?_⟩
  --> a c : ℝ;  ha : 0 < a;  x✝¹ : c ≤ gx k (gn k);  x✝ : k < 2 ∨ gx k 0 ≤ c
  --> ⊢ ∑ e ∈ range 2, (fun e => if e = 0 then 1 - t else t) e * nLo0 k a c ((fun e => if e = 0 then i else i + 1) e) ≤ rexp (-a * ((1 - t) * gx k i + t * gx k (i + 1) - c) ^ 2) ∧ rexp (-a * ((1 - t) * gx k i + t * gx k (i + 1) - c) ^ 2) ≤ ∑ e ∈ range 2, (fun e => if e = 0 then 1 - t else t) e * nHi k a c ((fun e => if e = 0 then i else i + 1) e)
  simp only [sum2, if_true, one_ne_zero, if_false]
  --> ⊢ (1 - t) * nLo0 k a c i + t * nLo0 k a c (i + 1) ≤ … ∧ … ≤ (1 - t) * nHi k a c i + t * nHi k a c (i + 1)
  refine ⟨le_trans ?_ (gLo_le a c _ _ h0 h1 ha), (le_gHi a c _ _ h0 h1 ha (l.trans r.le)).trans ?_⟩
  --> ⊢ … ≤ (1 - t) * gLo a c (gx k i) (gx k (i + 1)) + t * gLo a c (gx k (i + 1)) (gx k i)
  · have z (x y) : 0 ≤ gLo a c x y := by unfold gLo; /-> ⊢ 0 ≤ rexp (-a * (x - c) ^ 2) * max 0 (1 - (a * (x - c) ^ 2 - a * (y - c) ^ 2) ^ 2 / 4) -/ positivity
    gcongr <;> unfold nLo0 nLo <;> split_ifs <;> simp_all only [Nat.add_sub_cancel, min_le_left, min_le_right, le_refl, zero_add, Nat.succ_ne_zero, false_and]
  --> ⊢ (1 - t) * gHi a c (gx k i) (gx k (i + 1)) + t * gHi a c (gx k (i + 1)) (gx k i) ≤ …
  · gcongr <;> simp [nHi]
theorem sparse {N n L l : ℕ} {k : ℝ} {c : ℕ → ℝ} {t : ℕ → ℕ → ℝ} {u x : ℕ → ℕ}
    (h : (∑ m ∈ range N, if (∑ k ∈ range n, if x k = m then 1 else 0) = u m then 0 else 1) + (∑ k ∈ range n, if x k < N then 0 else 1) +
      (∑ l ∈ range L, if 0 ≤ k + (∑ m ∈ range N, if u m = 0 then -(|c m| * 4) else 0) + ∑ k ∈ range n, c (x k) * t l (x k) then 0 else 1) = 0)
    (hu : ∀ m, u m ≤ 1) (hl : l < L) (ht : ∀ m < N, |t l m| ≤ 4) : 0 ≤ k + ∑ m ∈ range N, c m * t l m := by
  simp only [Nat.add_eq_zero_iff, sum_eq_zero_iff, ite_eq_left_iff, one_ne_zero, imp_false, not_not] at h
  --> h : ((∀ i ∈ range N, (∑ k ∈ range n, if x k = i then 1 else 0) = u i) ∧ ∀ i ∈ range n, x i < N) ∧ ∀ i ∈ range L, 0 ≤ … + ∑ k ∈ range n, c (x k) * t i (x k)
  obtain ⟨⟨a, b⟩, d⟩ := h
  --> d : ∀ i ∈ range L, 0 ≤ (k + ∑ m ∈ range N, if u m = 0 then -(|c m| * 4) else 0) + ∑ k ∈ range n, c (x k) * t i (x k)
  --> a : ∀ i ∈ range N, (∑ k ∈ range n, if x k = i then 1 else 0) = u i;  b : ∀ i ∈ range n, x i < N
  have e := gather (fun k hk => b k (rm hk)) (fun _ => 1) fun m => c m * t l m
  --> e : ∑ m ∈ range N, (∑ k ∈ range n, dl (x k) m * 1) • (c m * t l m) = ∑ k ∈ range n, 1 • (c (x k) * t l (x k))
  simp only [one_smul, mul_one] at e
  --> e : ∑ x_1 ∈ range N, (∑ x_2 ∈ range n, dl (x x_2) x_1) • (c x_1 * t l x_1) = ∑ x_1 ∈ range n, c (x x_1) * t l (x x_1)
  refine (d l (rm hl)).trans ?_; rw [← e, add_assoc, ← sum_add_distrib]; refine add_le_add le_rfl ?_; sle m hm
  --> m : ℕ;  hm : m < N
  --> ⊢ (if u m = 0 then -(|c m| * 4) else 0) + (∑ x_1 ∈ range n, dl (x x_1) m) • (c m * t l m) ≤ c m * t l m
  rw [show ∑ k ∈ range n, dl (x k) m = u m by rw [← a m (rm hm)]; /-> ⊢ ∑ k ∈ range n, dl (x k) m = ↑(∑ k ∈ range n, if x k = m then 1 else 0) -/ simp [dl]]
  --> ⊢ (if u m = 0 then -(|c m| * 4) else 0) + ↑(u m) • (c m * t l m) ≤ c m * t l m
  rcases Nat.le_one_iff_eq_zero_or_eq_one.1 (hu m) with h | h <;> simp [h]
  --> h : u m = 0  ⊢ -(|c m| * 4) ≤ c m * t l m
  exact neg_le_of_abs_le (by rw [abs_mul]; gcongr; /-> ⊢ |t l m| ≤ 4 -/ exact ht m hm)
theorem omega_pt (F : Pot.Facts) (w) (hw : w < 2) (x : Space) : 0 ≤ omk w + ∑ m ∈ range nO, omc w m * (sy m).f x := by
  obtain ⟨-, -, -, -, -, A, B, -⟩ := F
  --> A : ∀ k < 3, 0 < gn k ∧ (k = 2 ∨ gx k 0 = 0) ∧ ∀ m < nO, gx k 0 ≤ gz (nF + m) k ∧ gz (nF + m) k ≤ gx k (gn k)
  --> B : (∀ w < 2, ∀ i < gn 0 + 1, ∀ j < gn 1 + 1, omBad w i j = 0) ∧ ∀ w < 2, ∀ l < gn 2 + 1, ∀ m < nO, |tNd w 2 l m| ≤ 4
  let f (k m : ℕ) (x : ℝ) := exp (-ga (nF + m) * (x - gz (nF + m) k) ^ 2) + if k < 2 then exp (-ga (nF + m) * (x - -gz (nF + m) k) ^ 2) else 0
  have ab (k) (hk : k < 2) (m x) : f k m |x| = f k m x := by
    rcases abs_choice x with h | h <;> rw [h]; simp only [f, if_pos hk]; rw [add_comm]; /-> h : |x| = -x  ⊢ rexp (-ga (nF + m) * (-x - -gz (nF + m) k) ^ 2) + rexp (-ga (nF + m) * (-x - gz (nF + m) k) ^ 2) = rexp (-ga (nF + m) * (x - gz (nF + m) k) ^ 2) + rexp (-ga (nF + m) * (x - -gz (nF + m) k) ^ 2) -/ congr 2 <;> ring
  have e (m) : (sy m).f x = f 0 m |x 0| * f 1 m |x 1| * f 2 m (x 2) := by
    rw [ab 0 (by simp), ab 1 (by simp), f_sy]; simp only [nsq, mul_add, exp_add]; simp [f, sum_range_succ, rf_ap, sg, gc, chi, par]; ring
  have K (k) (hk : k < 3) (x : ℝ) (hx : k < 2 → 0 ≤ x) : ∃ (u : ℕ → ℝ) (n : ℕ → ℕ), (∀ e, 0 ≤ u e) ∧ ∑ e ∈ range 2, u e = 1 ∧ (∀ e, n e < gn k + 1) ∧ ∀ m < nO,
      0 ≤ ∑ e ∈ range 2, u e * tLo k (n e) m ∧ ∑ e ∈ range 2, u e * tLo k (n e) m ≤ f k m x ∧ f k m x ≤ ∑ e ∈ range 2, u e * tHi k (n e) m := by
    obtain ⟨a, b, c⟩ := A k hk
    --> a : 0 < gn k;  b : k = 2 ∨ gx k 0 = 0
    --> c : ∀ m < nO, gx k 0 ≤ gz (nF + m) k ∧ gz (nF + m) k ≤ gx k (gn k)
    obtain ⟨u, n, p, q, r, s⟩ := exists_avg k x a fun h => by rw [b.resolve_left (by omega)]; /-> h : k < 2  ⊢ 0 ≤ x -/ exact hx h
    --> u : ℕ → ℝ;  n : ℕ → ℕ;  p : ∀ (e : ℕ), 0 ≤ u e;  q : ∑ e ∈ range 2, u e = 1
    --> r : ∀ (e : ℕ), n e < gn k + 1
    --> s : ∀ (a c : ℝ), 0 < a → c ≤ gx k (gn k) → k < 2 ∨ gx k 0 ≤ c → ∑ e ∈ range 2, u e * nLo0 k a c (n e) ≤ rexp (-a * (x - c) ^ 2) ∧ rexp (-a * (x - c) ^ 2) ≤ ∑ e ∈ range 2, u e * nHi k a c (n e)
    refine ⟨u, n, p, q, r, fun m hm => ⟨sum_nonneg fun e _ => mul_nonneg (p e) ?_, ?_⟩⟩
    --> e✝ : ∀ (m : ℕ), (sy m).f x✝¹ = f 0 m |x✝¹.ofLp 0| * f 1 m |x✝¹.ofLp 1| * f 2 m (x✝¹.ofLp 2);  m : ℕ
    --> hm : m < nO;  e : ℕ;  x✝ : e ∈ range 2  ⊢ 0 ≤ tLo k (n e) m
    · simp only [tLo, nLo0, nLo, gLo]; positivity
    --> m : ℕ;  hm : m < nO
    --> ⊢ ∑ e ∈ range 2, u e * tLo k (n e) m ≤ f k m x ∧ f k m x ≤ ∑ e ∈ range 2, u e * tHi k (n e) m
    have s1 := s _ _ (ga_pos (nF + m)) (c m hm).2 (.inr (c m hm).1)
    --> s1 : ∑ e ∈ range 2, u e * nLo0 k (ga (nF + m)) (gz (nF + m) k) (n e) ≤ rexp (-ga (nF + m) * (x - gz (nF + m) k) ^ 2) ∧ rexp (-ga (nF + m) * (x - gz (nF + m) k) ^ 2) ≤ ∑ e ∈ range 2, u e * nHi k (ga (nF + m)) (gz (nF + m) k) (n e)
    by_cases h : k < 2
    --> h : k < 2
    · have s2 := s _ (-gz (nF + m) k) (ga_pos (nF + m)) (by linarith [b.resolve_left (by omega), c m hm]) (.inl h)
      --> s2 : ∑ e ∈ range 2, u e * nLo0 k (ga (nF + m)) (-gz (nF + m) k) (n e) ≤ rexp (-ga (nF + m) * (x - -gz (nF + m) k) ^ 2) ∧ rexp (-ga (nF + m) * (x - -gz (nF + m) k) ^ 2) ≤ ∑ e ∈ range 2, u e * nHi k (ga (nF + m)) (-gz (nF + m) k) (n e)
      simp only [f, tLo, tHi, if_pos h, mul_add, sum_add_distrib]; exact ⟨add_le_add s1.1 s2.1, add_le_add s1.2 s2.2⟩
    --> h : ¬k < 2
    · simpa only [f, tLo, tHi, if_neg h, add_zero] using s1
  obtain ⟨u, i, u0, u1, il, U⟩ := K 0 (by simp) |x 0| (by simp)
  --> u : ℕ → ℝ;  i : ℕ → ℕ;  u0 : ∀ (e : ℕ), 0 ≤ u e;  u1 : ∑ e ∈ range 2, u e = 1
  --> il : ∀ (e : ℕ), i e < gn 0 + 1
  --> U : ∀ m < nO, 0 ≤ ∑ e ∈ range 2, u e * tLo 0 (i e) m ∧ ∑ e ∈ range 2, u e * tLo 0 (i e) m ≤ f 0 m |x.ofLp 0| ∧ f 0 m |x.ofLp 0| ≤ ∑ e ∈ range 2, u e * tHi 0 (i e) m
  obtain ⟨v, j, v0, v1, jl, V⟩ := K 1 (by simp) |x 1| (by simp)
  --> v : ℕ → ℝ;  j : ℕ → ℕ;  v0 : ∀ (e : ℕ), 0 ≤ v e;  v1 : ∑ e ∈ range 2, v e = 1
  --> jl : ∀ (e : ℕ), j e < gn 1 + 1
  --> V : ∀ m < nO, 0 ≤ ∑ e ∈ range 2, v e * tLo 1 (j e) m ∧ ∑ e ∈ range 2, v e * tLo 1 (j e) m ≤ f 1 m |x.ofLp 1| ∧ f 1 m |x.ofLp 1| ≤ ∑ e ∈ range 2, v e * tHi 1 (j e) m
  obtain ⟨s, l, s0, s1, ll, S⟩ := K 2 (by simp) (x 2) (by simp)
  --> s : ℕ → ℝ;  l : ℕ → ℕ;  s0 : ∀ (e : ℕ), 0 ≤ s e;  s1 : ∑ e ∈ range 2, s e = 1
  --> ll : ∀ (e : ℕ), l e < gn 2 + 1
  --> S : ∀ m < nO, 0 ≤ ∑ e ∈ range 2, s e * tLo 2 (l e) m ∧ ∑ e ∈ range 2, s e * tLo 2 (l e) m ≤ f 2 m (x.ofLp 2) ∧ f 2 m (x.ofLp 2) ≤ ∑ e ∈ range 2, s e * tHi 2 (l e) m
  have av {u : ℕ → ℝ} (u0 : ∀ e, 0 ≤ u e) (u1 : ∑ e ∈ range 2, u e = 1) {G : ℕ → ℕ → ℝ} (h : ∀ e, 0 ≤ omk w + ∑ m ∈ range nO, G e m) :
      0 ≤ omk w + ∑ m ∈ range nO, (u 0 * G 0 m + u 1 * G 1 m) := by
    rw [sum2] at u1; simp only [sum_add_distrib, ← mul_sum]; /-> u1 : u 0 + u 1 = 1  ⊢ 0 ≤ omk w + (u 0 * ∑ i ∈ range nO, G 0 i + u 1 * ∑ i ∈ range nO, G 1 i) -/ linarith [mul_nonneg (u0 0) (h 0), mul_nonneg (u0 1) (h 1), congrArg (· * omk w) u1]
  have N (a b c) : 0 ≤ omk w + ∑ m ∈ range nO, omc w m * tNd w 0 (i a) m * tNd w 1 (j b) m * tNd w 2 (l c) m := by
    have := B.1 w hw _ (il a) _ (jl b)
    --> this : omBad w (i a) (j b) = 0
    exact sparse (N := nO) (L := gn 2 + 1) (k := omk w) (c := fun m => omc w m * tNd w 0 (i a) m * tNd w 1 (j b) m) (t := tNd w 2) this (fun m => by dsimp only; split <;> simp) (ll c) (B.2 w hw _ (ll c))
  refine (av u0 u1 fun a => av v0 v1 fun b => av s0 s1 (N a b)).trans (add_le_add le_rfl ?_); sle m hm
  --> m : ℕ;  hm : m < nO  ⊢ (long)
  obtain ⟨a0, a1, a2⟩ := U m hm; obtain ⟨b0, b1, b2⟩ := V m hm; obtain ⟨c0, c1, c2⟩ := S m hm
  --> a0 : 0 ≤ ∑ e ∈ range 2, u e * tLo 0 (i e) m
  --> a1 : ∑ e ∈ range 2, u e * tLo 0 (i e) m ≤ f 0 m |x.ofLp 0|
  --> a2 : f 0 m |x.ofLp 0| ≤ ∑ e ∈ range 2, u e * tHi 0 (i e) m
  --> b0 : 0 ≤ ∑ e ∈ range 2, v e * tLo 1 (j e) m
  --> b1 : ∑ e ∈ range 2, v e * tLo 1 (j e) m ≤ f 1 m |x.ofLp 1|
  --> b2 : f 1 m |x.ofLp 1| ≤ ∑ e ∈ range 2, v e * tHi 1 (j e) m
  --> c0 : 0 ≤ ∑ e ∈ range 2, s e * tLo 2 (l e) m
  --> c1 : ∑ e ∈ range 2, s e * tLo 2 (l e) m ≤ f 2 m (x.ofLp 2)
  --> c2 : f 2 m (x.ofLp 2) ≤ ∑ e ∈ range 2, s e * tHi 2 (l e) m  ⊢ (long)
  have m3 {a b c d e f : ℝ} (a0 : 0 ≤ a) (b0 : 0 ≤ b) (c0 : 0 ≤ c) (x : a ≤ d) (y : b ≤ e) (z : c ≤ f) : a * b * c ≤ d * e * f :=
    mul_le_mul (mul_le_mul x y b0 (a0.trans x)) z c0 (mul_nonneg (a0.trans x) (b0.trans y))
  rw [e]; by_cases h : 0 ≤ omc w m
  --> h : 0 ≤ omc w m  ⊢ (long)
  · refine le_of_eq_of_le ?_ (mul_le_mul_of_nonneg_left (m3 a0 b0 c0 a1 b1 c1) h)
    simp only [tNd, omp, h, if_true, sum2]; ring
  --> h : ¬0 ≤ omc w m  ⊢ (long)
  · refine le_of_eq_of_le ?_ (mul_le_mul_of_nonpos_left (m3 (a0.trans a1) (b0.trans b1) (c0.trans c1) a2 b2 c2) (le_of_not_ge h))
    simp only [tNd, omp, h, if_false, zero_ne_one, sum2]; ring

theorem poin (i g) (u : TS) : ∫ x, (gam i g).f x * u.f x ^ 2 ≤ So (gam i g) u ^ 2 / cl1 i 0 + (∫ x, (gam i g).f x * gradSq u.f x) / (2 * ga i) := by
  have a := ga_pos i
  --> a : 0 < ga i
  have h := gaussian_poincare a (rf g (gc i)) 1 u.tr
  --> h : (2 * ga i * ↑1 * ∫ (x : Space), rexp (-ga i * ‖x - (rf g) (gc i)‖ ^ 2) * u.f x ^ 2) - ∑ m ∈ shellsBelow 1, 2 * ga i * (↑1 - ↑(m 0) - ↑(m 1) - ↑(m 2)) * (∫ (x : Space), oscillatorState (fun x => ga i) ((rf g) (gc i)) m x * rexp (-(ga i / 2) * ‖x - (rf g) (gc i)‖ ^ 2) * u.f x) ^ 2 ≤ ∫ (x : Space), rexp (-ga i * ‖x - (rf g) (gc i)‖ ^ 2) * gradSq u.f x
  have e (x) : oscillatorState (fun _ => ga i) (rf g (gc i)) ![0, 0, 0] x * exp (-(ga i / 2) * ‖x - rf g (gc i)‖ ^ 2) = √(√(ga i / π)) ^ 3 * exp (-ga i * ‖x - rf g (gc i)‖ ^ 2) := by
    rw [show -ga i = -(ga i / 2) + -(ga i / 2) by ring]; simp only [nsq, add_mul, mul_add, exp_add]
    simp [oscillatorState, oscillatorMode, Fin.prod_univ_three]; ring
  --> e : ∀ (x : Space), oscillatorState (fun x => ga i) ((rf g) (gc i)) ![0, 0, 0] x * rexp (-(ga i / 2) * ‖x - (rf g) (gc i)‖ ^ 2) = √√(ga i / π) ^ 3 * rexp (-ga i * ‖x - (rf g) (gc i)‖ ^ 2)
  simp only [sum_shellsBelow, sum_range_one, Nat.sub_zero, e, mul_assoc (√_ ^ 3), integral_const_mul] at h
  --> h : … - 2 * ga i * (↑1 - ↑(![0, 0, 0] 0) - ↑(![0, 0, 0] 1) - ↑(![0, 0, 0] 2)) * (√√(ga i / π) ^ 3 * ∫ (a : Space), rexp (-ga i * ‖a - (rf g) (gc i)‖ ^ 2) * u.f a) ^ 2 ≤ …
  have c : (√(√(ga i / π)) ^ 3) ^ 2 = (cl1 i 0)⁻¹ := by
    rw [pow_right_comm, sq_sqrt (sqrt_nonneg _), cl1, if_pos rfl, ← inv_pow, ← sqrt_inv]; congr 2; /-> ⊢ ga i / π = (π * (1 / ga i))⁻¹ -/ field_simp
  rw [mul_pow, c] at h
  --> h : … - … * ((cl1 i 0)⁻¹ * (∫ (a : Space), …) ^ 2) ≤ …
  simp only [So_eq, f_rho, f_gm, rf_norm]; rw [← sub_le_iff_le_add', le_div_iff₀ (by positivity)]
  --> ⊢ ((∫ (x : Space), rexp (-ga i * ‖x - (rf g) (gc i)‖ ^ 2) * u.f x ^ 2) - (∫ (x : Space), rexp (-ga i * ‖x - (rf g) (gc i)‖ ^ 2) * u.f x) ^ 2 / cl1 i 0) * (2 * ga i) ≤ ∫ (x : Space), rexp (-ga i * ‖x - (rf g) (gc i)‖ ^ 2) * gradSq u.f x
  refine le_of_eq_of_le ?_ h; simp; /-> ⊢ ((∫ (x : Space), rexp (-(ga i * ‖x - (rf g) (gc i)‖ ^ 2)) * u.f x ^ 2) - (∫ (x : Space), rexp (-(ga i * ‖x - (rf g) (gc i)‖ ^ 2)) * u.f x) ^ 2 / cl1 i 0) * (2 * ga i) = (2 * ga i * ∫ (x : Space), rexp (-(ga i * ‖x - (rf g) (gc i)‖ ^ 2)) * u.f x ^ 2) - 2 * ga i * ((cl1 i 0)⁻¹ * (∫ (a : Space), rexp (-(ga i * ‖a - (rf g) (gc i)‖ ^ 2)) * u.f a) ^ 2) -/ ring
theorem Hb_ge (F : Pot.Facts) (u : TS) : thet * Tk u u ≤ Hb u u + ∑ m ∈ range nD, poc m * ∑ g ∈ range 4, So (gam (nF + m) g) u ^ 2 / cl1 (nF + m) 0 := by
  have I (w hw) (f : Space → ℝ) (r : Rapid f) (p : ∀ x, 0 ≤ f x) := integral_nonneg (μ := volume) (f := fun x => (omk w + ∑ m ∈ range nO, omc w m * (sy m).f x) * f x) fun x => mul_nonneg (omega_pt F w hw x) (p x)
  --> I : ∀ w < 2, ∀ (f : Space → ℝ), Rapid f → (∀ (x : Space), 0 ≤ f x) → 0 ≤ ∫ (x : Space), (omk w + ∑ m ∈ range nO, omc w m * (sy m).f x) * f x
  have E (k : ℝ) (c : ℕ → ℝ) (f : Space → ℝ) (r : Rapid f) : ∫ x, (k + ∑ m ∈ range nO, c m * (sy m).f x) * f x = k * (∫ x, f x) + ∑ m ∈ range nO, c m * ∑ g ∈ range 4, ∫ x, (gam (nF + m) g).f x * f x := by
    simp only [sy, R4.P_eq, zero_chi, one_smul, f_sum, add_mul, sum_mul, mul_assoc]
    --> ⊢ ∫ (x : Space), k * f x + ∑ x_1 ∈ range nO, c x_1 * ∑ i ∈ range 4, ((R4.ρ i) (gm (nF + x_1))).f x * f x = …
    simp (disch := fun_prop) only [integral_add, integral_finsetSum, integral_const_mul]
  obtain ⟨-, -, -, -, -, -, -, ⟨le, -, pp⟩, -⟩ := F
  --> le : nD ≤ nO;  pp : ∀ m < nD, 0 < poc m
  have r1 : Rapid fun x => u.f x ^ 2 := by fun_prop
  have r2 : Rapid (gradSq u.f) := by unfold gradSq; /-> ⊢ Rapid fun x => ∑ k, pd (unit k) u.f x ^ 2 -/ fun_prop
  have A := I 0 (by simp) _ r1 fun _ => sq_nonneg _
  --> A : 0 ≤ ∫ (x : Space), (omk 0 + ∑ m ∈ range nO, omc 0 m * (sy m).f x) * u.f x ^ 2
  have B := I 1 (by simp) _ r2 fun _ => by unfold gradSq; /-> x✝ : Space  ⊢ 0 ≤ ∑ k, pd (unit k) u.f x✝ ^ 2 -/ positivity
  --> B : 0 ≤ ∫ (x : Space), (omk 1 + ∑ m ∈ range nO, omc 1 m * (sy m).f x) * gradSq u.f x
  have C := sum_le_sum fun m hm => mul_le_mul_of_nonneg_left (sum_le_sum (s := range 4) fun g _ => poin (nF + m) g u) (pp m (mr hm)).le
  --> C : ∑ i ∈ range nD, poc i * ∑ i_1 ∈ range 4, ∫ (x : Space), (gam (nF + i) i_1).f x * u.f x ^ 2 ≤ ∑ i ∈ range nD, poc i * ∑ i_1 ∈ range 4, ((So (gam (nF + i) i_1)) u ^ 2 / cl1 (nF + i) 0 + (∫ (x : Space), (gam (nF + i) i_1).f x * gradSq u.f x) / (2 * ga (nF + i)))
  rw [E _ _ _ r1] at A; rw [E _ _ _ r2] at B
  --> A : 0 ≤ (omk 0 * ∫ (x : Space), u.f x ^ 2) + ∑ m ∈ range nO, omc 0 m * ∑ g ∈ range 4, ∫ (x : Space), (gam (nF + m) g).f x * u.f x ^ 2
  --> B : 0 ≤ (omk 1 * ∫ (x : Space), gradSq u.f x) + ∑ m ∈ range nO, omc 1 m * ∑ g ∈ range 4, ∫ (x : Space), (gam (nF + m) g).f x * gradSq u.f x
  rw [Hb_eq, Vm_int, Tk_self]; simp only [Vt, f_sum, f_smul]; rw [E _ _ _ r1]
  --> ⊢ thet * ((∫ (x : Space), gradSq u.f x) / 2) ≤ tau * ((∫ (x : Space), gradSq u.f x) / 2) + ((kap * ∫ (x : Space), u.f x ^ 2) + ∑ m ∈ range nO, vco m * ∑ g ∈ range 4, ∫ (x : Space), (gam (nF + m) g).f x * u.f x ^ 2) + …
  simp only [omk, omc, if_true, one_ne_zero, if_false, add_mul, neg_mul, sum_neg_distrib, ite_mul, zero_mul, sum_add_distrib, sum_lt le, mul_add] at A B C
  --> A : 0 ≤ (kap * ∫ (x : Space), u.f x ^ 2) + ((∑ x ∈ range nO, vco x * ∑ g ∈ range 4, ∫ (x_1 : Space), (gam (nF + x) g).f x_1 * u.f x_1 ^ 2) + ∑ i ∈ range nD, poc i * ∑ g ∈ range 4, ∫ (x : Space), (gam (nF + i) g).f x * u.f x ^ 2)
  --> B : 0 ≤ ((tau - thet) * ∫ (x : Space), gradSq u.f x) + -∑ i ∈ range nD, poc i / ga (nF + i) * ∑ g ∈ range 4, ∫ (x : Space), (gam (nF + i) g).f x * gradSq u.f x
  --> C : … ≤ ∑ x ∈ range nD, poc x * ∑ x_1 ∈ range 4, (So (gam (nF + x) x_1)) u ^ 2 / cl1 (nF + x) 0 + ∑ x ∈ range nD, poc x * ∑ x_1 ∈ range 4, (∫ (x_2 : Space), (gam (nF + x) x_1).f x_2 * gradSq u.f x_2) / (2 * ga (nF + x))
  have : ∑ m ∈ range nD, poc m * ∑ g ∈ range 4, (∫ x, (gam (nF + m) g).f x * gradSq u.f x) / (2 * ga (nF + m)) =
    1 / 2 * ∑ m ∈ range nD, poc m / ga (nF + m) * ∑ g ∈ range 4, ∫ x, (gam (nF + m) g).f x * gradSq u.f x := by simp only [mul_sum]; /-> ⊢ ∑ x ∈ range nD, ∑ i ∈ range 4, poc x * ((∫ (x_1 : Space), (gam (nF + x) i).f x_1 * gradSq u.f x_1) / (2 * ga (nF + x))) = ∑ x ∈ range nD, ∑ i ∈ range 4, 1 / 2 * (poc x / ga (nF + x) * ∫ (x_1 : Space), (gam (nF + x) i).f x_1 * gradSq u.f x_1) -/ scr
  linarith
end X
end
end

-- Module Sos
section
noncomputable section
namespace X
open Finset Numerics QM
variable (M : ℕ)
def S4 (F : ℕ → ℕ → ℕ → ℕ → ℝ) : ℝ := ∑ a ∈ range M, ∑ b ∈ range M, ∑ c ∈ range M, ∑ d ∈ range M, F a b c d
theorem s12 (F) : S4 M F = S4 M fun a b c d => F b a c d := sum_comm
theorem s23 (F) : S4 M F = S4 M fun a b c d => F a c b d := scong fun _ _ => sum_comm
theorem s34 (F) : S4 M F = S4 M fun a b c d => F a b d c := scong fun _ _ => scong fun _ _ => sum_comm
theorem S4_add (F G : ℕ → ℕ → ℕ → ℕ → ℝ) : (S4 M fun a b c d => F a b c d + G a b c d) = S4 M F + S4 M G := by simp only [S4, sum_add_distrib]
theorem S4_sub (F G : ℕ → ℕ → ℕ → ℕ → ℝ) : (S4 M fun a b c d => F a b c d - G a b c d) = S4 M F - S4 M G := by simp only [S4, sum_sub_distrib]
theorem S4_mul (t : ℝ) (G : ℕ → ℕ → ℕ → ℕ → ℝ) : (S4 M fun a b c d => t * G a b c d) = t * S4 M G := by simp only [S4, mul_sum]
theorem S4_congr {F G : ℕ → ℕ → ℕ → ℕ → ℝ} (h : ∀ a < M, ∀ b < M, ∀ c < M, ∀ d < M, F a b c d = G a b c d) : S4 M F = S4 M G := by
  unfold S4; sc a ha; sc b hb; sc c hc; sc d hd; exact h a ha b hb c hc d hd
theorem sum_dl {M a} (h : a < M) (F : ℕ → ℝ) : ∑ b ∈ range M, dl a b * F b = F a := by simp [dl, h]
theorem d34 (F : ℕ → ℕ → ℕ → ℕ → ℝ) : (S4 M fun a b c d => dl c d * F a b c d) = ∑ a ∈ range M, ∑ b ∈ range M, ∑ r ∈ range M, F a b r r := by
  unfold S4; sc a ha; sc b hb; sc c hc; exact sum_dl hc _
def PS4 (Z : ℕ → ℕ → ℕ → ℕ → ℝ) : Prop := ∀ w : ℕ → ℕ → Fock, 0 ≤ S4 M fun a b c d => Z a b c d * ⟪w a b, w c d⟫
variable {M} (S : St) (φ : ℕ → TS)
def St.γ (a b : ℕ) : ℝ := g1 S.Ψ (φ a) (φ b)
def St.Γ (a b c d : ℕ) : ℝ := g2 S.Ψ (tp (φ a) (φ b)) (tp (φ c) (φ d))
def St.Ev (M : ℕ) (c : ℝ) (H : ℕ → ℕ → ℝ) (W : ℕ → ℕ → ℕ → ℕ → ℝ) : ℝ :=
  c + ∑ a ∈ range M, ∑ b ∈ range M, H a b * S.γ φ a b + S4 M fun a b c d => W a b c d * S.Γ φ a b c d
variable {φ}
theorem Ev_add (c H W c' H' W') : S.Ev φ M c H W + S.Ev φ M c' H' W' =
    S.Ev φ M (c + c') (fun a b => H a b + H' a b) fun a b c d => W a b c d + W' a b c d := by
  simp only [St.Ev, add_mul, sum_add_distrib, S4_add]; ring
theorem condD {Z} (h : PS4 M Z) : 0 ≤ S4 M fun a b c d => Z a b c d * S.Γ φ a b c d := by
  have this (s t : ℕ) := h fun a b => an2 S.Ψ s t (tp (φ a) (φ b))
  --> this : ∀ (s t : ℕ), 0 ≤ S4 M fun a b c d => Z a b c d * ⟪(an2 S.Ψ s t) ((tp (φ a)) (φ b)), (an2 S.Ψ s t) ((tp (φ c)) (φ d))⟫
  simp only [St.Γ, g2_eq, sum2, mul_add, S4_add]; linarith [this 0 0, this 0 1, this 1 0, this 1 1]
variable (on : ON M φ)
include on
theorem evG1 (Z : ℕ → ℕ → ℕ → ℕ → ℝ) : (S4 M fun a b c d => Z a b c d * ⟪Ex S.Ψ (φ a) (φ b), Ex S.Ψ (φ c) (φ d)⟫) =
    S.Ev φ M 0 (fun a b => ∑ r ∈ range M, Z r a r b) fun a b c d => Z c a b d := by
  rw [S4_congr M (G := fun a b c d => dl a c * (Z a b c d * S.γ φ b d) + Z a b c d * S.Γ φ b c a d), S4_add, St.Ev, zero_add]
  --> ⊢ ((S4 M fun a b c d => dl a c * (Z a b c d * S.γ φ b d)) + S4 M fun a b c d => Z a b c d * S.Γ φ b c a d) = ∑ a ∈ range M, ∑ b ∈ range M, (∑ r ∈ range M, Z r a r b) * S.γ φ a b + S4 M fun a b c d => Z c a b d * S.Γ φ a b c d
  · congr 1
    --> ⊢ (S4 M fun a b c d => dl a c * (Z a b c d * S.γ φ b d)) = ∑ a ∈ range M, ∑ b ∈ range M, (∑ r ∈ range M, Z r a r b) * S.γ φ a b
    · rw [s12, s34, s23, d34]; /-> ⊢ ∑ a ∈ range M, ∑ b ∈ range M, ∑ r ∈ range M, Z r a r b * S.γ φ a b = … -/ simp only [sum_mul]
    --> ⊢ (S4 M fun a b c d => Z a b c d * S.Γ φ b c a d) = S4 M fun a b c d => Z c a b d * S.Γ φ a b c d
    · rw [s12, s23]
  --> ⊢ ∀ a < M, ∀ b < M, ∀ c < M, ∀ d < M, … = dl a c * (Z a b c d * S.γ φ b d) + Z a b c d * S.Γ φ b c a d
  intro a ha b hb c hc d hd
  --> a : ℕ;  ha : a < M;  b : ℕ;  hb : b < M;  c : ℕ;  hc : c < M;  d : ℕ;  hd : d < M
  simp only [Ex, St.γ, St.Γ, g1_eq, g2_eq, an2_tp, sum2, inner_add_left, ic]; car
  simp only [on a ha c hc, aa _ _ (φ a) (φ d), inner_neg_right]; generalize dl a c = x; simp [dl]; /-> x : ℝ  ⊢ (long) -/ ring
theorem condT {Z} (h : PS4 M Z) : (S4 M fun a b c d => Z a b c d * ⟪Ex S.Ψ (φ a) (φ b), Ex S.Ψ (φ c) (φ d)⟫) ≤
    S.Ev φ M 0 (fun a b => ∑ r ∈ range M, 4 * Z r a r b) fun a b c d => -2 * Z d a b c := by
  let w (s t a b) := Cr s (φ a) (An t (φ b) S.Ψ)
  have A := add_nonneg (mul_nonneg zero_le_two (add_nonneg (h (w 0 1)) (h (w 1 0)))) (h fun a b => w 0 0 a b - w 1 1 a b)
  --> A : 0 ≤ 2 * ((S4 M fun a b c d => Z a b c d * ⟪w 0 1 a b, w 0 1 c d⟫) + S4 M fun a b c d => Z a b c d * ⟪w 1 0 a b, w 1 0 c d⟫) + S4 M fun a b c d => Z a b c d * ⟪w 0 0 a b - w 1 1 a b, w 0 0 c d - w 1 1 c d⟫
  refine (le_add_of_nonneg_right A).trans_eq ?_
  --> ⊢ … + (2 * ((S4 M fun a b c d => Z a b c d * ⟪w 0 1 a b, w 0 1 c d⟫) + S4 M fun a b c d => Z a b c d * ⟪w 1 0 a b, w 1 0 c d⟫) + S4 M fun a b c d => Z a b c d * ⟪w 0 0 a b - w 1 1 a b, w 0 0 c d - w 1 1 c d⟫) = …
  simp only [← S4_add, ← S4_mul]
  --> ⊢ (S4 M fun a b c d => … + (2 * (Z a b c d * ⟪w 0 1 a b, w 0 1 c d⟫ + Z a b c d * ⟪w 1 0 a b, w 1 0 c d⟫) + …)) = …
  rw [S4_congr M (G := fun a b c d => dl a c * (4 * Z a b c d * S.γ φ b d) + -2 * Z a b c d * S.Γ φ b c d a), S4_add, St.Ev, zero_add]
  --> ⊢ ((S4 M fun a b c d => dl a c * (4 * Z a b c d * S.γ φ b d)) + S4 M fun a b c d => -2 * Z a b c d * S.Γ φ b c d a) = ∑ a ∈ range M, ∑ b ∈ range M, (∑ r ∈ range M, 4 * Z r a r b) * S.γ φ a b + S4 M fun a b c d => -2 * Z d a b c * S.Γ φ a b c d
  · congr 1
    --> ⊢ (S4 M fun a b c d => dl a c * (4 * Z a b c d * S.γ φ b d)) = ∑ a ∈ range M, ∑ b ∈ range M, (∑ r ∈ range M, 4 * Z r a r b) * S.γ φ a b
    · rw [s12, s34, s23, d34]; /-> ⊢ ∑ a ∈ range M, ∑ b ∈ range M, ∑ r ∈ range M, 4 * Z r a r b * S.γ φ a b = … -/ simp only [sum_mul]
    --> ⊢ (S4 M fun a b c d => -2 * Z a b c d * S.Γ φ b c d a) = S4 M fun a b c d => -2 * Z d a b c * S.Γ φ a b c d
    · rw [s12, s23, s34]
  --> ⊢ ∀ a < M, ∀ b < M, ∀ c < M, ∀ d < M, … = dl a c * (4 * Z a b c d * S.γ φ b d) + -2 * Z a b c d * S.Γ φ b c d a
  intro a ha b hb c hc d hd
  --> a : ℕ;  ha : a < M;  b : ℕ;  hb : b < M;  c : ℕ;  hc : c < M;  d : ℕ;  hd : d < M
  simp only [w, Ex, St.γ, St.Γ, g1_eq, g2_eq, an2_tp, sum2, inner_add_left, inner_sub_left, ic]; car
  simp only [on a ha c hc]; generalize dl a c = x; simp [dl]; ring
theorem condQ {Z} (h : PS4 M Z) : 0 ≤ S.Ev φ M (∑ a ∈ range M, ∑ b ∈ range M, (4 * Z a b a b - 2 * Z a b b a))
    (fun a b => ∑ r ∈ range M, (Z r a b r + Z a r r b - 2 * Z r a r b - 2 * Z a r b r)) Z := by
  let w (s t a b) := Cr s (φ a) (Cr t (φ b) S.Ψ)
  refine (add_nonneg (add_nonneg (h (w 0 1)) (h (w 1 0))) (add_nonneg (h (w 0 0)) (h (w 1 1)))).trans_eq ?_
  --> ⊢ ((S4 M fun a b c d => Z a b c d * ⟪w 0 1 a b, w 0 1 c d⟫) + S4 M fun a b c d => Z a b c d * ⟪w 1 0 a b, w 1 0 c d⟫) + ((S4 M fun a b c d => Z a b c d * ⟪w 0 0 a b, w 0 0 c d⟫) + S4 M fun a b c d => Z a b c d * ⟪w 1 1 a b, w 1 1 c d⟫) = …
  simp only [← S4_add]
  --> ⊢ (S4 M fun a b c d => Z a b c d * ⟪w 0 1 a b, w 0 1 c d⟫ + Z a b c d * ⟪w 1 0 a b, w 1 0 c d⟫ + (Z a b c d * ⟪w 0 0 a b, w 0 0 c d⟫ + Z a b c d * ⟪w 1 1 a b, w 1 1 c d⟫)) = …
  rw [S4_congr M (G := fun a b c d => (dl a c * (dl b d * (4 * Z a b c d)) - dl b c * (dl a d * (2 * Z a b c d))) +
    (dl a d * (Z a b c d * S.γ φ b c) + dl b c * (Z a b c d * S.γ φ a d) - dl a c * (2 * Z a b c d * S.γ φ b d) - dl b d * (2 * Z a b c d * S.γ φ a c)) + Z a b c d * S.Γ φ a b c d), S4_add, S4_add, St.Ev]
  · congr 2
    --> ⊢ (S4 M fun a b c d => dl a c * (dl b d * (4 * Z a b c d)) - dl b c * (dl a d * (2 * Z a b c d))) = ∑ a ∈ range M, …
    · unfold S4; sc a ha; sc b hb; /-> a : ℕ;  ha : a < M;  b : ℕ;  hb : b < M  ⊢ ∑ c ∈ range M, ∑ d ∈ range M, (fun a b c d => …) a b c d = 4 * Z a b a b - 2 * Z a b b a -/ simp [dl, ha, hb]
    --> ⊢ (S4 M fun a b c d => dl a d * (Z a b c d * S.γ φ b c) + dl b c * (Z a b c d * S.γ φ a d) - dl a c * (2 * Z a b c d * S.γ φ b d) - dl b d * (2 * Z a b c d * S.γ φ a c)) = ∑ a ∈ range M, ∑ b ∈ range M, (∑ r ∈ range M, …) * S.γ φ a b
    simp only [S4_add, S4_sub, sum_mul, add_mul, sub_mul, sum_add_distrib, sum_sub_distrib]
    congr 1; congr 1; congr 1
    --> ⊢ (S4 M fun a b c d => dl a d * (Z a b c d * S.γ φ b c)) = ∑ x ∈ range M, ∑ x_1 ∈ range M, ∑ i ∈ range M, Z i x x_1 i * S.γ φ x x_1
    · rw [s12, s23, d34]
    --> ⊢ (S4 M fun a b c d => dl b c * (Z a b c d * S.γ φ a d)) = ∑ x ∈ range M, ∑ x_1 ∈ range M, ∑ i ∈ range M, Z x i i x_1 * S.γ φ x x_1
    · rw [s34, s23, d34]
    --> ⊢ (S4 M fun a b c d => …) = ∑ x ∈ range M, ∑ x_1 ∈ range M, ∑ i ∈ range M, 2 * Z i x i x_1 * S.γ φ x x_1
    · rw [s12, s34, s23, d34]
    --> ⊢ (S4 M fun a b c d => …) = ∑ x ∈ range M, ∑ x_1 ∈ range M, ∑ i ∈ range M, 2 * Z x i x_1 i * S.γ φ x x_1
    · rw [s23, d34]
  --> ⊢ ∀ a < M, ∀ b < M, ∀ c < M, ∀ d < M, … = dl a c * (dl b d * (4 * Z a b c d)) - dl b c * (dl a d * (2 * Z a b c d)) + (dl a d * (Z a b c d * S.γ φ b c) + dl b c * (Z a b c d * S.γ φ a d) - dl a c * (2 * Z a b c d * S.γ φ b d) - dl b d * (2 * Z a b c d * S.γ φ a c)) + Z a b c d * S.Γ φ a b c d
  intro a ha b hb c hc d hd
  --> a : ℕ;  ha : a < M;  b : ℕ;  hb : b < M;  c : ℕ;  hc : c < M;  d : ℕ;  hd : d < M
  simp only [St.γ, St.Γ]; rw [g2_comm, g1_comm _ (φ a), g1_comm _ (φ a), g1_comm _ (φ b), g1_comm _ (φ b)]
  --> ⊢ … = … + (dl a d * (Z a b c d * ((g1 S.Ψ) (φ c)) (φ b)) + dl b c * (Z a b c d * ((g1 S.Ψ) (φ d)) (φ a)) - dl a c * (2 * Z a b c d * ((g1 S.Ψ) (φ d)) (φ b)) - dl b d * (2 * Z a b c d * ((g1 S.Ψ) (φ c)) (φ a))) + Z a b c d * ((g2 S.Ψ) ((tp (φ c)) (φ d))) ((tp (φ a)) (φ b))
  simp only [w, g1_eq, g2_eq, an2_tp, sum2, ic]; car
  simp only [on a ha c hc, on a ha d hd, on b hb c hc, on b hb d hd, S.norm]
  simp [dl_eq 0, dl_eq 1]; ring
theorem condOut {Z} (h : psd M Z) (w : ℕ → ℕ → Fock) (n : ℝ) (hn : ∀ s < 2, ∀ a, Nt 0 (w s a) + Nt 1 (w s a) = n • w s a) :
    0 ≤ ∑ a ∈ range M, ∑ b ∈ range M, Z a b * ∑ s ∈ range 2, (n * ⟪w s a, w s b⟫ - ∑ r ∈ range M, ∑ t ∈ range 2, ⟪An t (φ r) (w s a), An t (φ r) (w s b)⟫) := by
  simp only [mul_sum (range 2)]; rw [sum_comm_cycle]
  --> ⊢ 0 ≤ ∑ z ∈ range 2, ∑ x ∈ range M, ∑ y ∈ range M, Z x y * (n * ⟪w z x, w z y⟫ - ∑ r ∈ range M, ∑ t ∈ range 2, ⟪((An t) (φ r)) (w z x), ((An t) (φ r)) (w z y)⟫)
  refine sum_nonneg fun s hs => schur _ _ _ (fun z => (h z).trans_eq (by scr)) (fun z => ?_) fun a b => by simp only [real_inner_comm]
  --> s : ℕ;  hs : s ∈ range 2;  z : ℕ → ℝ
  --> ⊢ 0 ≤ ∑ a ∈ range M, ∑ b ∈ range M, (n * ⟪w s a, w s b⟫ - ∑ r ∈ range M, ∑ t ∈ range 2, ⟪((An t) (φ r)) (w s a), ((An t) (φ r)) (w s b)⟫) * (z a * z b)
  have A := add_le_add (le_Nt on 0 (∑ a ∈ range M, z a • w s a)) (le_Nt on 1 (∑ a ∈ range M, z a • w s a))
  --> A : ∑ a ∈ range M, ⟪((An 0) (φ a)) (∑ a ∈ range M, z a • w s a), ((An 0) (φ a)) (∑ a ∈ range M, z a • w s a)⟫ + ∑ a ∈ range M, ⟪((An 1) (φ a)) (∑ a ∈ range M, z a • w s a), ((An 1) (φ a)) (∑ a ∈ range M, z a • w s a)⟫ ≤ ⟪∑ a ∈ range M, z a • w s a, (Nt 0) (∑ a ∈ range M, z a • w s a)⟫ + ⟪∑ a ∈ range M, z a • w s a, (Nt 1) (∑ a ∈ range M, z a • w s a)⟫
  simp only [← inner_add_right, map_sum, map_smul, ← sum_add_distrib, ← smul_add, hn s (mr hs), isum, real_inner_smul_right] at A
  --> A : ∑ x ∈ range M, ∑ x_1 ∈ range M, ∑ x_2 ∈ range M, (z x_1 * z x_2 * ⟪((An 0) (φ x)) (w s x_1), ((An 0) (φ x)) (w s x_2)⟫ + z x_1 * z x_2 * ⟪((An 1) (φ x)) (w s x_1), ((An 1) (φ x)) (w s x_2)⟫) ≤ ∑ x ∈ range M, ∑ x_1 ∈ range M, (z x * z x_1 * ⟪w s x, (Nt 0) (w s x_1)⟫ + z x * z x_1 * ⟪w s x, (Nt 1) (w s x_1)⟫)
  rw [← sum_comm_cycle, ← sub_nonneg] at A
  --> A : 0 ≤ … - ∑ x ∈ range M, ∑ y ∈ range M, ∑ z_1 ∈ range M, (z x * z y * ⟪((An 0) (φ z_1)) (w s x), ((An 0) (φ z_1)) (w s y)⟫ + z x * z y * ⟪((An 1) (φ z_1)) (w s x), ((An 1) (φ z_1)) (w s y)⟫)
  refine A.trans_eq ?_; simp only [sum2, ← sum_sub_distrib, ← mul_add, ← mul_sum, ← inner_add_right, hn s (mr hs), real_inner_smul_right]; /-> ⊢ ∑ x ∈ range M, ∑ x_1 ∈ range M, (z x * z x_1 * (n * ⟪w s x, w s x_1⟫) - z x * z x_1 * ∑ i ∈ range M, (⟪((An 0) (φ i)) (w s x), ((An 0) (φ i)) (w s x_1)⟫ + ⟪((An 1) (φ i)) (w s x), ((An 1) (φ i)) (w s x_1)⟫)) = ∑ x ∈ range M, ∑ x_1 ∈ range M, (n * ⟪w s x, w s x_1⟫ - ∑ x_2 ∈ range M, (⟪((An 0) (φ x_2)) (w s x), ((An 0) (φ x_2)) (w s x_1)⟫ + ⟪((An 1) (φ x_2)) (w s x), ((An 1) (φ x_2)) (w s x_1)⟫)) * (z x * z x_1) -/ scr
theorem condC {Z} (h : psd M Z) : 0 ≤ S.Ev φ M 0 (fun a b => 23 * Z a b) fun a b c d => dl b d * -Z a c := by
  refine (condOut on h (fun s a => An s (φ a) S.Ψ) 23 fun s hs a => ?_).trans_eq ?_
  --> s : ℕ;  hs : s < 2;  a : ℕ
  --> ⊢ (Nt 0) (((An s) (φ a)) S.Ψ) + (Nt 1) (((An s) (φ a)) S.Ψ) = 23 • ((An s) (φ a)) S.Ψ
  · interval_cases s <;> simp [Nt_an, S.Nt] <;> module
  --> ⊢ ∑ a ∈ range M, ∑ b ∈ range M, Z a b * ∑ s ∈ range 2, (23 * ⟪((An s) (φ a)) S.Ψ, ((An s) (φ b)) S.Ψ⟫ - ∑ r ∈ range M, ∑ t ∈ range 2, ⟪((An t) (φ r)) (((An s) (φ a)) S.Ψ), ((An t) (φ r)) (((An s) (φ b)) S.Ψ)⟫) = …
  simp only [St.Ev, mul_assoc (dl _ _)]; rw [s23, d34]
  --> ⊢ … = 0 + ∑ x ∈ range M, ∑ x_1 ∈ range M, 23 * Z x x_1 * S.γ φ x x_1 + ∑ a ∈ range M, ∑ b ∈ range M, ∑ r ∈ range M, -Z a b * S.Γ φ a r b r
  simp only [zero_add, ← sum_add_distrib]; sc a ha; sc b hb
  --> a : ℕ;  ha : a < M;  b : ℕ;  hb : b < M  ⊢ … = 23 * Z a b * S.γ φ a b + …
  simp only [← mul_sum, St.γ, St.Γ, g1_eq, g2_eq, an2_tp, sum2, sum_add_distrib]; ring
theorem condH {Z} (h : psd M Z) : 0 ≤ S.Ev φ M (48 * ∑ r ∈ range M, Z r r) (fun a b => dl a b * (-2 * ∑ r ∈ range M, Z r r) - 23 * Z a b) fun a b c d => dl b d * Z a c := by
  refine (condOut on h (fun s a => Cr s (φ a) S.Ψ) 25 fun s hs a => ?_).trans_eq ?_
  --> s : ℕ;  hs : s < 2;  a : ℕ
  --> ⊢ (Nt 0) (((Cr s) (φ a)) S.Ψ) + (Nt 1) (((Cr s) (φ a)) S.Ψ) = 25 • ((Cr s) (φ a)) S.Ψ
  · interval_cases s <;> simp [Nt_cr, S.Nt] <;> module
  --> ⊢ ∑ a ∈ range M, ∑ b ∈ range M, Z a b * ∑ s ∈ range 2, (25 * ⟪((Cr s) (φ a)) S.Ψ, ((Cr s) (φ b)) S.Ψ⟫ - ∑ r ∈ range M, ∑ t ∈ range 2, ⟪((An t) (φ r)) (((Cr s) (φ a)) S.Ψ), ((An t) (φ r)) (((Cr s) (φ b)) S.Ψ)⟫) = …
  simp only [St.Ev, sub_mul, mul_assoc (dl _ _)]; rw [s23, d34]
  --> ⊢ … = 48 * ∑ r ∈ range M, Z r r + ∑ x ∈ range M, ∑ x_1 ∈ range M, (dl x x_1 * ((-2 * ∑ r ∈ range M, Z r r) * S.γ φ x x_1) - 23 * Z x x_1 * S.γ φ x x_1) + ∑ a ∈ range M, ∑ b ∈ range M, ∑ r ∈ range M, Z a b * S.Γ φ a r b r
  trans ∑ a ∈ range M, ∑ b ∈ range M, (dl a b * (Z a b * (48 - 2 * ∑ r ∈ range M, S.γ φ r r)) - 23 * Z a b * S.γ φ a b + ∑ r ∈ range M, Z a b * S.Γ φ a r b r)
  --> ⊢ … = ∑ a ∈ range M, ∑ b ∈ range M, (dl a b * (Z a b * (48 - 2 * ∑ r ∈ range M, S.γ φ r r)) - 23 * Z a b * S.γ φ a b + …)
  · sc a ha; sc b hb
    --> a : ℕ;  ha : a < M;  b : ℕ;  hb : b < M
    --> ⊢ Z a b * ∑ s ∈ range 2, (25 * ⟪((Cr s) (φ a)) S.Ψ, ((Cr s) (φ b)) S.Ψ⟫ - ∑ r ∈ range M, ∑ t ∈ range 2, ⟪((An t) (φ r)) (((Cr s) (φ a)) S.Ψ), ((An t) (φ r)) (((Cr s) (φ b)) S.Ψ)⟫) = dl a b * (Z a b * (48 - 2 * ∑ r ∈ range M, S.γ φ r r)) - 23 * Z a b * S.γ φ a b + ∑ r ∈ range M, Z a b * S.Γ φ a r b r
    have (r) (hr : r ∈ range M) : ∑ s ∈ range 2, ∑ t ∈ range 2, ⟪An t (φ r) (Cr s (φ a) S.Ψ), An t (φ r) (Cr s (φ b) S.Ψ)⟫ =
        dl a r * (2 * dl r b - S.γ φ b r) - dl b r * S.γ φ r a + 2 * dl a b * S.γ φ r r - S.Γ φ a r b r := by
      rw [St.Γ, g2_comm, g2_swap]
      --> ⊢ … = … - ((g2 S.Ψ) ((tp (φ r)) (φ b))) ((tp (φ r)) (φ a))
      simp only [St.γ, g1_eq, g2_eq, an2_tp, sum2, ac, inner_sub_left, ic]; car
      simp only [on r (mr hr) a ha, on r (mr hr) b hb, on a ha b hb, S.norm, dl_comm r]; simp [dl_eq 0, dl_eq 1]; ring
    rw [sum_sub_distrib, sum_comm, scong this]
    --> ⊢ Z a b * (∑ x ∈ range 2, 25 * ⟪((Cr x) (φ a)) S.Ψ, ((Cr x) (φ b)) S.Ψ⟫ - ∑ i ∈ range M, (dl a i * (2 * dl i b - S.γ φ b i) - dl b i * S.γ φ i a + 2 * dl a b * S.γ φ i i - S.Γ φ a i b i)) = …
    simp only [sum_add_distrib, sum_sub_distrib, sum_dl ha, sum_dl hb, ← mul_sum]
    --> ⊢ Z a b * (25 * ∑ i ∈ range 2, ⟪((Cr i) (φ a)) S.Ψ, ((Cr i) (φ b)) S.Ψ⟫ - (2 * dl a b - S.γ φ b a - S.γ φ b a + 2 * dl a b * ∑ i ∈ range M, S.γ φ i i - ∑ x ∈ range M, S.Γ φ a x b x)) = dl a b * (Z a b * (48 - 2 * ∑ i ∈ range M, S.γ φ i i)) - 23 * Z a b * S.γ φ a b + Z a b * ∑ x ∈ range M, S.Γ φ a x b x
    generalize ∑ r ∈ range M, S.γ φ r r = N
    --> N : ℝ
    --> ⊢ Z a b * (… - (2 * dl a b - S.γ φ b a - S.γ φ b a + 2 * dl a b * N - ∑ x ∈ range M, S.Γ φ a x b x)) = dl a b * (Z a b * (48 - 2 * N)) - 23 * Z a b * S.γ φ a b + …
    simp only [St.γ]; rw [g1_comm _ (φ a)]; simp only [g1_eq, sum2, ic]; car; simp only [on a ha b hb, S.norm]; simp only [dl_eq 0, dl_eq 1, if_true]; ring
  --> ⊢ ∑ a ∈ range M, ∑ b ∈ range M, (dl a b * (Z a b * (48 - 2 * ∑ r ∈ range M, S.γ φ r r)) - 23 * Z a b * S.γ φ a b + …) = 48 * ∑ r ∈ range M, Z r r + ∑ x ∈ range M, ∑ x_1 ∈ range M, (dl x x_1 * ((-2 * ∑ r ∈ range M, Z r r) * S.γ φ x x_1) - 23 * Z x x_1 * S.γ φ x x_1) + ∑ a ∈ range M, ∑ b ∈ range M, ∑ r ∈ range M, Z a b * S.Γ φ a r b r
  simp only [sum_add_distrib, sum_sub_distrib]
  --> ⊢ ∑ x ∈ range M, ∑ x_1 ∈ range M, dl x x_1 * (Z x x_1 * (48 - 2 * ∑ r ∈ range M, S.γ φ r r)) - ∑ x ∈ range M, ∑ x_1 ∈ range M, 23 * Z x x_1 * S.γ φ x x_1 + ∑ x ∈ range M, ∑ x_1 ∈ range M, ∑ r ∈ range M, Z x x_1 * S.Γ φ x r x_1 r = 48 * ∑ r ∈ range M, Z r r + (∑ x ∈ range M, ∑ x_1 ∈ range M, … - ∑ x ∈ range M, ∑ x_1 ∈ range M, 23 * Z x x_1 * S.γ φ x x_1) + …
  rw [scong fun a ha => sum_dl (mr ha) _, scong (f := fun a => ∑ b ∈ range M, dl a b * _) fun a ha => sum_dl (mr ha) _, ← sum_mul, ← mul_sum]; /-> ⊢ (∑ i ∈ range M, Z i i) * (48 - 2 * ∑ r ∈ range M, S.γ φ r r) - … + … = 48 * ∑ r ∈ range M, Z r r + ((-2 * ∑ r ∈ range M, Z r r) * ∑ i ∈ range M, S.γ φ i i - …) + … -/ ring

theorem sos {ZG ZT ZQ ZC ZH} (hG : PS4 M ZG) (hT : PS4 M ZT) (hQ : PS4 M ZQ) (hC : psd M ZC) (hH : psd M ZH)
    (ZL : ℕ → ℕ → ℕ → ℕ → ℝ) (m : ℕ → ℕ → ℝ) :
    (S4 M fun a b c d => ZL a b c d * ⟪Ex S.Ψ (φ a) (φ b), Ex S.Ψ (φ c) (φ d)⟫) ≤ S.Ev φ M
      ((S4 M fun a b c d => ZG a b c d * m a b * m c d) + ∑ a ∈ range M, ∑ b ∈ range M, (4 * ZQ a b a b - 2 * ZQ a b b a) + 48 * ∑ r ∈ range M, ZH r r)
      (fun a b => ∑ r ∈ range M, (ZG r a r b + ZL r a r b + 3 * ZT r a r b + ZQ r a b r + ZQ a r r b - 2 * ZQ r a r b - 2 * ZQ a r b r) + 23 * (ZC a b - ZH a b) -
        2 * dl a b * ∑ r ∈ range M, ZH r r - ∑ c ∈ range M, ∑ d ∈ range M, (ZG a b c d + ZG c d a b) * m c d)
      fun a b c d => ZG c a b d + ZL c a b d - ZT c a b d - 2 * ZT d a b c + ZQ a b c d + dl b d * (ZH a c - ZC a c) := by
  have G : 0 ≤ (S4 M fun a b c d => ZG a b c d * ⟪Ex S.Ψ (φ a) (φ b), Ex S.Ψ (φ c) (φ d)⟫) + S.Ev φ M (S4 M fun a b c d => ZG a b c d * m a b * m c d)
      (fun a b => -∑ c ∈ range M, ∑ d ∈ range M, (ZG a b c d + ZG c d a b) * m c d) fun _ _ _ _ => 0 := by
    refine (hG fun a b => Ex S.Ψ (φ a) (φ b) - m a b • S.Ψ).trans_eq ?_
    --> ⊢ (S4 M fun a b c d => ZG a b c d * ⟪Ex S.Ψ (φ a) (φ b) - m a b • S.Ψ, Ex S.Ψ (φ c) (φ d) - m c d • S.Ψ⟫) = …
    rw [S4_congr M (G := fun a b c d => ZG a b c d * ⟪Ex S.Ψ (φ a) (φ b), Ex S.Ψ (φ c) (φ d)⟫ + ZG a b c d * m a b * m c d - ZG a b c d * m c d * S.γ φ a b - ZG a b c d * m a b * S.γ φ c d)]
    --> ⊢ (S4 M fun a b c d => … + ZG a b c d * m a b * m c d - ZG a b c d * m c d * S.γ φ a b - ZG a b c d * m a b * S.γ φ c d) = (S4 M fun a b c d => ZG a b c d * ⟪Ex S.Ψ (φ a) (φ b), Ex S.Ψ (φ c) (φ d)⟫) + …
    · have : (S4 M fun a b c d => ZG a b c d * m a b * S.γ φ c d) = S4 M fun a b c d => ZG c d a b * m c d * S.γ φ a b := by rw [s23, s12, s34, s23]
      rw [S4_sub, this]; simp only [St.Ev, S4, neg_mul, sum_mul, add_mul, sum_add_distrib, sum_sub_distrib, sum_neg_distrib, zero_mul, sum_const_zero]; ring
    --> ⊢ ∀ a < M, ∀ b < M, ∀ c < M, ∀ d < M, … = … + ZG a b c d * m a b * m c d - ZG a b c d * m c d * S.γ φ a b - ZG a b c d * m a b * S.γ φ c d
    intros; car; rw [real_inner_comm S.Ψ (Ex ..)]; simp only [Ex_mean, S.norm, St.γ]; ring
  --> G : 0 ≤ (S4 M fun a b c d => ZG a b c d * ⟪Ex S.Ψ (φ a) (φ b), Ex S.Ψ (φ c) (φ d)⟫) + S.Ev φ M (S4 M fun a b c d => ZG a b c d * m a b * m c d) (fun a b => -∑ c ∈ range M, ∑ d ∈ range M, (ZG a b c d + ZG c d a b) * m c d) fun x x_1 x_2 x_3 => 0
  have A := evG1 S on fun a b c d => ZG a b c d + ZL a b c d - ZT a b c d
  --> A : (S4 M fun a b c d => (ZG a b c d + ZL a b c d - ZT a b c d) * ⟪Ex S.Ψ (φ a) (φ b), Ex S.Ψ (φ c) (φ d)⟫) = S.Ev φ M 0 (fun a b => ∑ r ∈ range M, (ZG r a r b + ZL r a r b - ZT r a r b)) fun a b c d => ZG c a b d + ZL c a b d - ZT c a b d
  simp only [add_mul, sub_mul, S4_add, S4_sub] at A
  --> A : (((S4 M fun a b c d => ZG a b c d * …) + S4 M fun a b c d => ZL a b c d * ⟪Ex S.Ψ (φ a) (φ b), Ex S.Ψ (φ c) (φ d)⟫) - S4 M fun a b c d => ZT a b c d * ⟪Ex S.Ψ (φ a) (φ b), Ex S.Ψ (φ c) (φ d)⟫) = …
  have T := condT S on hT; have Q := condQ S on hQ; have C := condC S on hC; have H := condH S on hH
  --> T : (S4 M fun a b c d => ZT a b c d * ⟪Ex S.Ψ (φ a) (φ b), Ex S.Ψ (φ c) (φ d)⟫) ≤ S.Ev φ M 0 (fun a b => ∑ r ∈ range M, 4 * ZT r a r b) fun a b c d => -2 * ZT d a b c
  --> Q : 0 ≤ S.Ev φ M (∑ a ∈ range M, ∑ b ∈ range M, (4 * ZQ a b a b - 2 * ZQ a b b a)) (fun a b => ∑ r ∈ range M, (ZQ r a b r + ZQ a r r b - 2 * ZQ r a r b - 2 * ZQ a r b r)) ZQ
  --> C : 0 ≤ S.Ev φ M 0 (fun a b => 23 * ZC a b) fun a b c d => dl b d * -ZC a c
  --> H : 0 ≤ S.Ev φ M (48 * ∑ r ∈ range M, ZH r r) (fun a b => dl a b * (-2 * ∑ r ∈ range M, ZH r r) - 23 * ZH a b) fun a b c d => dl b d * ZH a c
  have k {g l t a b c d e f : ℝ} (A : g + l - t = a) (G : 0 ≤ g + b) (T : t ≤ c) (Q : 0 ≤ d) (C : 0 ≤ e) (H : 0 ≤ f) : l ≤ a + b + c + d + e + f := by linarith
  refine (k A G T Q C H).trans_eq ?_
  simp only [Ev_add]; congr 1
  --> ⊢ (0 + S4 M …) + 0 + … + 0 + 48 * ∑ r ∈ range M, ZH r r = (S4 M fun a b c d => ZG a b c d * m a b * m c d) + ∑ a ∈ range M, ∑ b ∈ range M, (4 * ZQ a b a b - 2 * ZQ a b b a) + 48 * ∑ r ∈ range M, ZH r r
  · ring
  · ext a b; simp only [sum_add_distrib, sum_sub_distrib, ← mul_sum]; /-> a b : ℕ  ⊢ (long) -/ ring
  --> ⊢ (fun a b c d => … + 0 + -2 * ZT d a b c + ZQ a b c d + dl b d * -ZC a c + dl b d * ZH a c) = fun a b c d => ZG c a b d + ZL c a b d - ZT c a b d - 2 * ZT d a b c + ZQ a b c d + dl b d * (ZH a c - ZC a c)
  · ext a b c d; /-> a b c d : ℕ  ⊢ ZG c a b d + ZL c a b d - ZT c a b d + 0 + -2 * ZT d a b c + ZQ a b c d + dl b d * -ZC a c + dl b d * ZH a c = ZG c a b d + ZL c a b d - ZT c a b d - 2 * ZT d a b c + ZQ a b c d + dl b d * (ZH a c - ZC a c) -/ ring
end X
end
end

-- Module Pr
def Pr.Facts : Prop :=
  (((Numerics.«lM») ≤ (Numerics.«nP»)) ∧ ((12 : ℕ) ≤ (Numerics.«lM»))) ∧
  (∀ «h» : ℕ, «h» < (4 : ℕ) → (∀ «i» : ℕ, «i» < (Numerics.«lmo» «h») → ((0 : ℝ) < (Numerics.«lW» «h» «i» «i»)))) ∧
  (∀ «a» : ℕ, «a» < (Numerics.«lM») → (((Numerics.«lok» «a») < (Numerics.«lmo» … (the rest restates the numerics in Lean)
section
noncomputable section
namespace X
open Finset Numerics QM
def r8 (e : ℕ) : T2 →ₗ[ℝ] T2 := TensorProduct.lift ((if e < 4 then tp else tp.flip).compl₁₂ (R4.ρ (e % 4)) (R4.ρ (e % 4)))
theorem r8_tp (e u w) : r8 e (tp u w) = if e < 4 then tp (R4.ρ (e % 4) u) (R4.ρ (e % 4) w) else tp (R4.ρ (e % 4) w) (R4.ρ (e % 4) u) := by
  unfold r8; /-> ⊢ (TensorProduct.lift ((if e < 4 then tp else tp.flip).compl₁₂ (R4.ρ (e % 4)) (R4.ρ (e % 4)))) ((tp u) w) = … -/ split <;> rfl
theorem m4 (e : ℕ) : e % 4 < 4 := Nat.mod_lt _ four_pos
def R8 : Rp 8 T2 where
  G := g8
  ρ := r8
  mul g hg e he x := by
    --> ⊢ (r8 g) ((r8 e) x) = (r8 (xr g e)) x
    induction x using T2.ind with
    --> y : T2;  a : (r8 g) ((r8 e) x) = (r8 (xr g e)) x;  b : (r8 g) ((r8 e) y) = (r8 (xr g e)) y
    --> ⊢ (r8 g) ((r8 e) (x + y)) = (r8 (xr g e)) (x + y)
    | ad x y a b => simp only [map_add, a, b]
    | t u w =>
      --> u w : TS  ⊢ (r8 g) ((r8 e) ((tp u) w)) = (r8 (xr g e)) ((tp u) w)
      obtain ⟨a, b⟩ := (by decide : ∀ g < 8, ∀ e < 8, xr g e % 4 = xr (g % 4) (e % 4) ∧ (xr g e < 4 ↔ (g < 4 ↔ e < 4))) g hg e he
      --> a : xr g e % 4 = xr (g % 4) (e % 4);  b : xr g e < 4 ↔ (g < 4 ↔ e < 4)
      by_cases p : g < 4 <;> by_cases q : e < 4 <;> simp [r8_tp, a, b, p, q, R4.mul _ (m4 _) _ (m4 _)]
  one x := by
    --> ⊢ (r8 0) x = x
    induction x using T2.ind with
    --> y : T2;  a : (r8 0) x = x;  b : (r8 0) y = y  ⊢ (r8 0) (x + y) = x + y
    | ad x y a b => simp only [map_add, a, b]
    --> u w : TS  ⊢ (r8 0) ((tp u) w) = (tp u) w
    | t u w => simp [r8_tp, R4.one]
theorem R8_tp (e u w) : R8.ρ e (tp u w) = if e < 4 then tp (R4.ρ (e % 4) u) (R4.ρ (e % 4) w) else tp (R4.ρ (e % 4) w) (R4.ρ (e % 4) u) := r8_tp ..
attribute [irreducible] R8
theorem P_inv : R8.Inv Kp.P := fun g _ x y => by
  --> ⊢ (Kp.P ((R8.ρ g) x)) ((R8.ρ g) y) = (Kp.P x) y
  induction x using T2.ind with
  --> a : (Kp.P ((R8.ρ g) x)) ((R8.ρ g) y✝) = (Kp.P x) y✝
  --> b : (Kp.P ((R8.ρ g) y)) ((R8.ρ g) y✝) = (Kp.P y) y✝
  --> ⊢ (Kp.P ((R8.ρ g) (x + y))) ((R8.ρ g) y✝) = (Kp.P (x + y)) y✝
  | ad x y a b => simp only [map_add, LinearMap.add_apply, a, b]
  --> u w : TS  ⊢ (Kp.P ((R8.ρ g) ((tp u) w))) ((R8.ρ g) y) = (Kp.P ((tp u) w)) y
  | t u w => induction y using T2.ind with
    --> a : (Kp.P ((R8.ρ g) ((tp u) w))) ((R8.ρ g) x) = (Kp.P ((tp u) w)) x
    --> b : (Kp.P ((R8.ρ g) ((tp u) w))) ((R8.ρ g) y) = (Kp.P ((tp u) w)) y
    --> ⊢ (Kp.P ((R8.ρ g) ((tp u) w))) ((R8.ρ g) (x + y)) = (Kp.P ((tp u) w)) (x + y)
    | ad x y a b => simp only [map_add, a, b]
    --> a b : TS  ⊢ (Kp.P ((R8.ρ g) ((tp u) w))) ((R8.ρ g) ((tp a) b)) = (Kp.P ((tp u) w)) ((tp a) b)
    | t a b => simp only [R8_tp]; split <;> simp only [Kp.P_tp, ← rho_ml, Kp.inv _ (m4 g) _ _]; /-> h✝ : ¬g < 4  ⊢ (Kp.B ((ml w) b)) ((ml u) a) = (Kp.B ((ml u) a)) ((ml w) b) -/ exact Kp.comm ..
theorem sum8 {A} [AddCommMonoid A] (f : ℕ → A) : ∑ g ∈ range 8, f g = ∑ g ∈ range 4, (f g + f (g + 4)) := by
  simp [sum_range_succ]; /-> ⊢ f 0 + f 1 + f 2 + f 3 + f 4 + f 5 + f 6 + f 7 = f 0 + f 4 + (f 1 + f 5) + (f 2 + f 6) + (f 3 + f 7) -/ abel
theorem i4 (a) : lir a < 4 := m4 _
theorem x4 (a b) : xr (lir a) (lir b) < 4 := g4.lt _ (i4 a) _ (i4 b)
theorem t4 (t) : tG t < 4 := m4 _
theorem h8 (a b) : hB a b < 8 := by have := x4 a b; unfold hB; /-> this : xr (lir a) (lir b) < 4  ⊢ (xr (lir a) (lir b) + if a < b then 4 else 0) < 8 -/ split <;> omega
theorem h4 (a b) : hB a b % 4 = xr (lir a) (lir b) := by have := x4 a b; unfold hB; /-> this : xr (lir a) (lir b) < 4  ⊢ (xr (lir a) (lir b) + if a < b then 4 else 0) % 4 = xr (lir a) (lir b) -/ split <;> omega
theorem chi_hB (a b) {g} (hg : g < 4) : chi (hB a b) g = chi (lir a) g * chi (lir b) g ∧ chi (hB a b) (g + 4) = eps a b * (chi (lir a) g * chi (lir b) g) := by
  rw [← g4.chi' hg (i4 a) (i4 b), hB, eps]; have := x4 a b; generalize xr (lir a) (lir b) = h at *
  --> h : ℕ;  this : h < 4
  --> ⊢ chi (h + if a < b then 4 else 0) g = chi h g ∧ chi (h + if a < b then 4 else 0) (g + 4) = (if a < b then -1 else 1) * chi h g
  split <;> interval_cases g <;> interval_cases h <;> simp [chi, par]
theorem P8_tp (a b u w) : R8.P (hB a b) (tp u w) = ∑ g ∈ range 4, (chi (lir a) g * chi (lir b) g) • (tp (R4.ρ g u) (R4.ρ g w) + eps a b • tp (R4.ρ g w) (R4.ρ g u)) := by
  rw [R8.P_eq, sum8]; sc g hg; simp [R8_tp, chi_hB a b hg, hg, Nat.mod_eq_of_lt hg]; /-> g : ℕ;  hg : g < 4  ⊢ (eps a b * (chi (lir a) g * chi (lir b) g)) • (tp ((R4.ρ g) w)) ((R4.ρ g) u) = (chi (lir a) g * chi (lir b) g) • … -/ module
def ph : ℕ → TS := orb lir lU
def ee (a b : ℕ) : T2 := tp (ph a) (ph b) + eps a b • tp (ph b) (ph a)
def term (t : ℕ) : T2 := tp (gm (tA t)) (gam (tB t) (tG t))
def gI (a b : ℕ) : T2 := R8.P (hB a b) (∑ t ∈ range nL, tc a b t • term t)
def FF (a b : ℕ) : T2 := ∑ j ∈ range (bsz (hB a b)), Ym a b j • ee (bpa (hB a b) j) (bpb (hB a b) j) + if a < 12 ∧ b < 12 then gI a b else 0
theorem eps_sq (a b) : eps a b * eps a b = 1 := by unfold eps; /-> ⊢ ((if a < b then -1 else 1) * if a < b then -1 else 1) = 1 -/ split <;> simp
theorem Kp_K : HasK Kp.B kpp := by
  have cv {B : BF TS} {k k'} (h : HasK B k) (e : k' = k) : HasK B k' := by subst e; /-> h : HasK B k' -/ exact @h
  refine @cv _ _ _ (@gker_K _ _ _ _) ?_; ext s d
  --> s d : ℝ
  --> ⊢ kpp s d = ∑ j ∈ range (nPk + 1), (if j < nPk then Pco j else dPb nPk) * Real.exp ((-if j < nPk then Pb j else 0) * d / (1 + (if j < nPk then Pb j else 0) * s)) / ((1 + (if j < nPk then Pb j else 0) * s) * √(1 + (if j < nPk then Pb j else 0) * s))
  simp only [kpp, kp1, sum_range_succ]; congr 1; swap; simp; sc j hj; /-> j : ℕ;  hj : j < nPk  ⊢ Pco j * Real.exp (Pb j * -d / (1 + Pb j * s)) / ((1 + Pb j * s) * √(1 + Pb j * s)) = … -/ simp [hj]
def Blk (M n : ℕ) (h ps : ℕ → ℕ → ℕ) (sz : ℕ → ℕ) (pa pb : ℕ → ℕ → ℕ) : Prop :=
  (∀ a < M, ∀ b < M, h a b < n ∧ ps a b < sz (h a b) ∧ pa (h a b) (ps a b) = a ∧ pb (h a b) (ps a b) = b) ∧
  ∀ k < n, ∀ i < sz k, pa k i < M ∧ pb k i < M ∧ h (pa k i) (pb k i) = k ∧ ps (pa k i) (pb k i) = i
theorem Blk.sum {M n h ps sz pa pb} (B : Blk M n h ps sz pa pb) {k} (hk : k < n) (F : ℕ → ℕ → ℕ → ℝ) :
    ∑ i ∈ range (sz k), F i (pa k i) (pb k i) = ∑ a ∈ range M, ∑ b ∈ range M, if h a b = k then F (ps a b) a b else 0 := by
  rw [← sum_product', ← sum_filter]
  --> ⊢ … = ∑ a ∈ range M ×ˢ range M with h a.1 a.2 = k, F (ps a.1 a.2) a.1 a.2
  refine sum_nbij' (fun i => (pa k i, pb k i)) (fun x => ps x.1 x.2) (fun i hi => by simp [B.2 k hk i (mr hi)]) ?_ (fun i hi => by simp [B.2 k hk i (mr hi)]) ?_ (fun i hi => by simp [B.2 k hk i (mr hi)])
  --> ⊢ ∀ a ∈ {a ∈ range M ×ˢ range M | h a.1 a.2 = k}, ps a.1 a.2 ∈ range (sz k)
  all_goals (rintro ⟨a, b⟩ H; simp at H; obtain ⟨⟨x, y⟩, rfl⟩ := H; simp [B.1 a x b y])
theorem gI_cov (a b) : gI a b ∈ R8.Cov (hB a b) := R8.cov (h8 a b) _
theorem fg4 (t e) : fg t e < 4 := by unfold fg; split; /-> h✝ : e < 4  ⊢ e % 4 < 4 -/ exacts [m4 _, g4.lt _ (m4 _) _ (t4 _)]
theorem fl_ok : ∀ e < 8, fl e % 4 = e % 4 ∧ (fl e < 4 ↔ ¬e < 4) := by decide
theorem KR0_eq (t u) {e} (he : e < 8) : KR0 t u e = Kp.P (term t) (R8.ρ e (term u)) := by
  have : R8.ρ e (term u) = tp (gam (fr u e) (fg u e)) (gam (fr u (fl e)) (fg u (fl e))) := by
    by_cases h : e < 4 <;> simp only [term, R8_tp, fr, fg, fl_ok e he, h, gam, R4.mul _ (m4 e) _ (t4 u), if_true, if_false, not_true, not_false_iff]
  refine (Kp_K (cl_two (tA t) (fr u e) (fg u e)) (cl_two (tB t) (fr u (fl e)) (xr (tG t) (fg u (fl e)))) (tG t)).trans ?_
  --> ⊢ (Kp.B ((ml (gm (tA t))) (gam (fr u e) (fg u e)))) ((R4.ρ (tG t)) ((ml (gm (tB t))) (gam (fr u (fl e)) (xr (tG t) (fg u (fl e)))))) = (Kp.P (term t)) ((R8.ρ e) (term u))
  rw [this, term, Kp.P_tp, rho_ml, R4.mul _ (t4 t) _ (g4.lt _ (t4 t) _ (fg4 ..)), g4.inv _ (t4 t) _ (fg4 ..)]
theorem PGt_eq (t a b) : PGt t a b = Kp.P (gI a b) (term t) := by
  rw [Kp.P_comm, gI]; simp only [PGt, map_sum, map_smul, smul_eq_mul]; sc u hu; rw [R8.P_eq, bsumr, KH]; congr 1; sc e he; congr 1
  --> u : ℕ;  hu : u < nL;  e : ℕ;  he : e < 8
  --> ⊢ (if t < u then KR u t e else KR t u e) = (Kp.P (term t)) ((R8.ρ e) (term u))
  split_ifs with h
  --> h : t < u  ⊢ KR u t e = (Kp.P (term t)) ((R8.ρ e) (term u))
  · rw [KR, if_neg (by omega), KR0_eq _ _ he, ← P_inv.move he, Kp.P_comm]
  --> h : ¬t < u  ⊢ KR t u e = (Kp.P (term t)) ((R8.ρ e) (term u))
  · rw [KR, if_neg h, KR0_eq _ _ he]
def ta (r : ℕ) : TS := ∑ a ∈ range lM, tpr r a • ph a
def oo (r : ℕ) : TS := gm r - ta r
def yy (r : ℕ) : TS := (1 / 2 : ℝ) • (gm r + ta r)
def oA (x : ℕ × ℕ) : TS := R4.ρ (fg x.1 x.2) (oo (fr x.1 x.2))
def yB (x : ℕ × ℕ) : TS := R4.ρ (fg x.1 (fl x.2)) (yy (fr x.1 (fl x.2)))
def cI (a b : ℕ) (x : ℕ × ℕ) : ℝ := tc a b x.1 * chi (hB a b) x.2
def cO (a b : ℕ) (x : ℕ × ℕ) : ℝ := cI a b x + eps b a * cI b a x
def yF (x : ℕ × ℕ) (i j : ℕ) : TS := cO i j x • yB x
def fam : Finset (ℕ × ℕ) := range nL ×ˢ range 8
def GF (x y : ℕ × ℕ) : ℝ := GM (fr x.1 x.2) (fr y.1 y.2) (xr (fg x.1 x.2) (fg y.1 y.2))
theorem GF_comm (x y) : GF x y = GF y x := by simp only [GF, GM, Gam, tix, xr_comm, max_comm, min_comm]
theorem oy (t) {g} (hg : g < 4) : oA (t, g) = R4.ρ g (oo (tA t)) ∧ oA (t, g + 4) = R4.ρ g (R4.ρ (tG t) (oo (tB t))) ∧
    yB (t, g) = R4.ρ g (R4.ρ (tG t) (yy (tB t))) ∧ yB (t, g + 4) = R4.ρ g (yy (tA t)) := by
  simp only [R4.mul g hg _ (t4 t)]; /-> ⊢ oA (t, g) = (R4.ρ g) (oo (tA t)) ∧ oA (t, g + 4) = (R4.ρ (xr g (tG t))) (oo (tB t)) ∧ yB (t, g) = (R4.ρ (xr g (tG t))) (yy (tB t)) ∧ … -/ interval_cases g <;> simp [oA, yB, fr, fg, fl]

variable (G : Gs.Facts) (F : Pr.Facts)
include G
theorem ph_cov (a) : ph a ∈ R4.Cov (lir a) := orb_cov G i4 a
theorem ph_eq (a) : ph a = ∑ p ∈ range nP, ocf a p • gp p := by
  simp only [ocf, sum_smul (s := range (san _))]; rw [sum_comm, ph, orb]; sc j hj
  --> j : ℕ;  hj : j < san (lir a)
  --> ⊢ lU a j • sal (sao (lir a) + j) = ∑ x ∈ range nP, (∑ g ∈ range 4, dl (cix (sar (sao (lir a) + j)) g) x * (lU a j * chi (sah (sao (lir a) + j)) g)) • gp x
  have h := (sa_ok G (i4 a) hj).1
  --> h : sao (lir a) + j < nP
  rw [gather fun g hg => cix_lt G (sar_lt G h) hg, sal_eq G h]; /-> ⊢ lU a j • ∑ g ∈ range 4, chi (sah (sao (lir a) + j)) g • gp (cix (sar (sao (lir a) + j)) g) = ∑ k ∈ range 4, (lU a j * chi (sah (sao (lir a) + j)) k) • gp (cix (sar (sao (lir a) + j)) k) -/ simp only [smul_sum, mul_smul]
theorem P8_ph (a b c d) : R8.P (hB a b) (tp (ph c) (ph d)) = (if hB c d % 4 = hB a b % 4 then 4 else 0 : ℝ) • (tp (ph c) (ph d) + eps a b • tp (ph d) (ph c)) := by
  have := g4.orth (x4 c d) (x4 a b); rw [Nat.cast_ofNat] at this
  --> this : ∑ g ∈ range 4, chi (xr (lir c) (lir d)) g * chi (xr (lir a) (lir b)) g = if xr (lir c) (lir d) = xr (lir a) (lir b) then 4 else 0
  rw [P8_tp, h4, h4, ← this, sum_smul]; sc g hg
  --> g : ℕ;  hg : g < 4
  --> ⊢ (chi (lir a) g * chi (lir b) g) • ((tp ((R4.ρ g) (ph c))) ((R4.ρ g) (ph d)) + eps a b • (tp ((R4.ρ g) (ph d))) ((R4.ρ g) (ph c))) = (chi (xr (lir c) (lir d)) g * chi (xr (lir a) (lir b)) g) • …
  simp [ph_cov G _ g hg, g4.chi' hg (i4 _) (i4 _)]; /-> ⊢ (chi (lir a) g * chi (lir b) g) • chi (lir d) g • chi (lir c) g • (tp (ph c)) (ph d) + (chi (lir a) g * chi (lir b) g) • eps a b • chi (lir c) g • chi (lir d) g • (tp (ph d)) (ph c) = (chi (lir c) g * chi (lir d) g * (chi (lir a) g * chi (lir b) g)) • (tp (ph c)) (ph d) + (chi (lir c) g * chi (lir d) g * (chi (lir a) g * chi (lir b) g)) • eps a b • (tp (ph d)) (ph c) -/ module
theorem ee_P (a b) : ee a b = (1 / 4 : ℝ) • R8.P (hB a b) (tp (ph a) (ph b)) := by rw [P8_ph G, if_pos rfl, ee]; /-> ⊢ (tp (ph a)) (ph b) + eps a b • (tp (ph b)) (ph a) = (1 / 4) • 4 • ((tp (ph a)) (ph b) + eps a b • (tp (ph b)) (ph a)) -/ module
theorem ee_cov (a b) : ee a b ∈ R8.Cov (hB a b) := ee_P G a b ▸ Submodule.smul_mem _ _ (R8.cov (h8 a b) _)
theorem P_ee {x a b} (h : x ∈ R8.Cov (hB a b)) : Kp.P x (ee a b) = 2 * Kp.P x (tp (ph a) (ph b)) := by
  rw [ee_P G, map_smul, P_inv.fold (h8 a b) (h8 a b) h]; simp; /-> ⊢ 4⁻¹ * (8 * (Kp.P x) ((tp (ph a)) (ph b))) = 2 * (Kp.P x) ((tp (ph a)) (ph b)) -/ ring
include F
theorem ph_on : ON lM ph := orb_on G i4 (W := lW) (V := lV) (C := lC) (mo := lmo) (ok := lok) (fun _ _ _ => by rw [lW]) (fun _ _ _ => by rw [lV]) (fun _ _ => rfl) F.2.1 F.2.2.1
theorem lER_eq {a b} (ha : a < lM) (hb : b < lM) (c d) : lER a b c d = Kp.P (tp (ph a) (ph c)) (tp (ph b) (ph d)) :=
  (eri G i4 Kp Kp_K F.1.1 (U := lU) (E0 := lE0) (E1 := lE1) (H1 := lH1) (H2 := lH2) (J1 := lJ1) (J2 := lJ2) (fun _ _ => rfl) (fun _ _ => rfl) (fun _ _ _ => rfl) (fun _ _ => rfl)
    (fun _ _ _ => rfl) (fun _ _ _ => rfl) (fun _ _ _ _ => rfl) ha hb c d).trans (Kp.P_tp ..).symm
omit G in
theorem blk : Blk lM 8 hB bps bsz bpa bpb := F.2.2.2.2.1
theorem PGe_eq {a b i} (hi : i < bsz (hB a b)) : PGe a b i = Kp.P (gI a b) (ee (bpa (hB a b) i) (bpb (hB a b) i)) := by
  rw [P_ee G (by rw [((blk F).2 _ (h8 a b) i hi).2.2.1]; exact gI_cov a b), PGe, ph_eq G, ph_eq G]; congr 1
  --> ⊢ ∑ p ∈ range nP, ocf (bpa (hB a b) i) p * PG1 a b (bpb (hB a b) i) p = (Kp.P (gI a b)) ((tp (∑ p ∈ range nP, ocf (bpa (hB a b) i) p • gp p)) (∑ p ∈ range nP, ocf (bpb (hB a b) i) p • gp p))
  refine Eq.trans ?_ (bsum (tp.compr₂ (Kp.P (gI a b))) ..).symm
  --> ⊢ … = ∑ i_1 ∈ range nP, ocf (bpa (hB a b) i) i_1 * ∑ j ∈ range nP, ocf (bpb (hB a b) i) j * ((tp.compr₂ (Kp.P (gI a b))) (gp i_1)) (gp j)
  sc p hp; rw [PG1]; congr 1; sc q hq; congr 1
  --> p : ℕ;  hp : p < nP;  q : ℕ;  hq : q < nP
  --> ⊢ chi (hB a b) (cne p q + if cns p q = 0 then 0 else 4) * PGt (rwt (cnw p q)) a b = ((tp.compr₂ (Kp.P (gI a b))) (gp p)) (gp q)
  obtain ⟨x, y⟩ := can G (hp.trans_le G.1.2) (hq.trans_le G.1.2)
  --> x : cne p q < 4
  --> y : (if cns p q = 0 then (gp p, gp q) else (gp q, gp p)) = ((R4.ρ (cne p q)) (gm (rwA (cnw p q))), (R4.ρ (cne p q)) (gam (rwb (cnw p q)) (rwg (cnw p q))))
  rw [PGt_eq, ← P_inv.right (gI_cov a b) (by split <;> omega), LinearMap.compr₂_apply]; congr 1
  --> ⊢ (R8.ρ (cne p q + if cns p q = 0 then 0 else 4)) (term (rwt (cnw p q))) = (tp (gp p)) (gp q)
  split_ifs at y ⊢ <;> rw [Prod.mk.injEq] at y <;> rw [y.1, y.2] <;> simp [term, R8_tp, F.2.2.2.1 p hp q hq, x, Nat.mod_eq_of_lt x]
theorem FF_cov (a b) : FF a b ∈ R8.Cov (hB a b) := by
  refine add_mem (sum_mem fun j hj => Submodule.smul_mem _ _ ?_) (by split; /-> h✝ : a < 12 ∧ b < 12  ⊢ gI a b ∈ R8.Cov (hB a b) -/ exacts [gI_cov a b, zero_mem _])
  --> j : ℕ;  hj : j ∈ range (bsz (hB a b))  ⊢ ee (bpa (hB a b) j) (bpb (hB a b) j) ∈ R8.Cov (hB a b)
  have := ee_cov G (bpa (hB a b) j) (bpb (hB a b) j)
  --> this : ee (bpa (hB a b) j) (bpb (hB a b) j) ∈ R8.Cov (hB (bpa (hB a b) j) (bpb (hB a b) j))
  rwa [((blk F).2 _ (h8 a b) j (mr hj)).2.2.1] at this
theorem PF_eq (a b c d) : Kp.P (FF a b) (FF c d) = if hB c d = hB a b then PF a b c d else 0 := by
  split_ifs with e; swap
  --> e : ¬hB c d = hB a b  ⊢ (Kp.P (FF a b)) (FF c d) = 0
  · exact P_inv.orth (h8 a b) (h8 c d) (FF_cov G F a b) (FF_cov G F c d) (Ne.symm e)
  --> e : hB c d = hB a b  ⊢ (Kp.P (FF a b)) (FF c d) = PF a b c d
  rw [FF.eq_1 c, map_add, bsumr, PF]; congr 1
  --> ⊢ ∑ j ∈ range (bsz (hB c d)), Ym c d j * (Kp.P (FF a b)) (ee (bpa (hB c d) j) (bpb (hB c d) j)) = ∑ i ∈ range (bsz (hB c d)), Ym c d i * PY a b i
  · rw [e]; sc i hi; rw [Kp.P_comm, FF, map_add, bsumr]; simp only [PY, if_pos hi]; congr 2
    --> i : ℕ;  hi : i < bsz (hB a b)
    --> ⊢ ∑ j ∈ range (bsz (hB a b)), Ym a b j * (Kp.P (ee (bpa (hB a b) i) (bpb (hB a b) i))) (ee (bpa (hB a b) j) (bpb (hB a b) j)) = ∑ j ∈ range (bsz (hB a b)), Ym a b j * PB (hB a b) i j
    · sc j hj; obtain ⟨p, q, r, -⟩ := (blk F).2 _ (h8 a b) i hi; obtain ⟨p', q', r', -⟩ := (blk F).2 _ (h8 a b) j hj
      --> j : ℕ;  hj : j < bsz (hB a b);  p : bpa (hB a b) i < lM;  q : bpb (hB a b) i < lM
      --> r : hB (bpa (hB a b) i) (bpb (hB a b) i) = hB a b;  p' : bpa (hB a b) j < lM
      --> q' : bpb (hB a b) j < lM;  r' : hB (bpa (hB a b) j) (bpb (hB a b) j) = hB a b
      --> ⊢ … = Ym a b j * PB (hB a b) i j
      rw [P_ee G (r.trans r'.symm ▸ ee_cov G _ _), PB, lER_eq G F p p', lER_eq G F q p']; /-> ⊢ Ym a b j * (2 * … ((tp (ph (bpa (hB a b) j))) (ph (bpb (hB a b) j)))) = Ym a b j * (2 * ((Kp.P ((tp (ph (bpa (hB a b) i))) (ph (bpb (hB a b) i)))) ((tp (ph (bpa (hB a b) j))) (ph (bpb (hB a b) j))) + eps (bpa (hB a b) i) (bpb (hB a b) i) * (Kp.P ((tp (ph (bpb (hB a b) i))) (ph (bpa (hB a b) i)))) ((tp (ph (bpa (hB a b) j))) (ph (bpb (hB a b) j))))) -/ simp [ee]
    --> i : ℕ;  hi : i < bsz (hB a b)
    --> ⊢ (Kp.P (ee (bpa (hB a b) i) (bpb (hB a b) i))) (if a < 12 ∧ b < 12 then gI a b else 0) = if a < 12 ∧ b < 12 then PGe a b i else 0
    · split; rw [PGe_eq G F hi, Kp.P_comm]; /-> h✝ : ¬(a < 12 ∧ b < 12)  ⊢ (Kp.P (ee (bpa (hB a b) i) (bpb (hB a b) i))) 0 = 0 -/ simp
  --> ⊢ (Kp.P (FF a b)) (if c < 12 ∧ d < 12 then gI c d else 0) = if c < 12 ∧ d < 12 then ∑ j ∈ range (bsz (hB a b)), Ym a b j * PGe c d j + if a < 12 ∧ b < 12 then 8 * ∑ t ∈ range nL, tc a b t * PGt t c d else 0 else 0
  split; swap; /-> h✝ : ¬(c < 12 ∧ d < 12)  ⊢ (Kp.P (FF a b)) 0 = 0 -/ simp
  --> h✝ : c < 12 ∧ d < 12  ⊢ (Kp.P (FF a b)) (gI c d) = …
  rw [Kp.P_comm, FF, map_add, bsumr]; congr 1
  --> ⊢ ∑ j ∈ range (bsz (hB a b)), Ym a b j * (Kp.P (gI c d)) (ee (bpa (hB a b) j) (bpb (hB a b) j)) = …
  · rw [← e]; sc j hj; /-> j : ℕ;  hj : j < bsz (hB c d)  ⊢ Ym a b j * (Kp.P (gI c d)) (ee (bpa (hB c d) j) (bpb (hB c d) j)) = Ym a b j * PGe c d j -/ rw [PGe_eq G F hj]
  --> ⊢ (Kp.P (gI c d)) (if a < 12 ∧ b < 12 then gI a b else 0) = …
  split; swap; /-> h✝ : ¬(a < 12 ∧ b < 12)  ⊢ (Kp.P (gI c d)) 0 = 0 -/ simp
  --> h✝ : a < 12 ∧ b < 12  ⊢ (Kp.P (gI c d)) (gI a b) = 8 * ∑ t ∈ range nL, tc a b t * PGt t c d
  rw [gI.eq_1 a, P_inv.fold (h8 a b) (h8 c d) (gI_cov c d), if_pos e.symm, bsumr]; /-> ⊢ ↑8 * ∑ j ∈ range nL, tc a b j * (Kp.P (gI c d)) (term j) = 8 * ∑ t ∈ range nL, tc a b t * PGt t c d -/ simp [PGt_eq]
omit F in
theorem gI_split (S : St) (a b) : g2 S.Ψ (ee a b) (gI a b) = ∑ c ∈ range lM, ∑ d ∈ range lM,
    (if hB c d % 4 = hB a b % 4 then 8 * ∑ t ∈ range nL, Sin1 a b c t * Sin2 d t else 0) * g2 S.Ψ (ee a b) (tp (ph c) (ph d)) +
    2 * ∑ x ∈ fam, cI a b x * g2 S.Ψ (ee a b) (tp (oA x) (yB x)) := by
  have sw (u w) : eps a b * g2 S.Ψ (ee a b) (tp w u) = g2 S.Ψ (ee a b) (tp u w) := by
    simp only [ee, map_add, map_smul, LinearMap.add_apply, LinearMap.smul_apply, smul_eq_mul]
    --> ⊢ eps a b * (((g2 S.Ψ) ((tp (ph a)) (ph b))) ((tp w) u) + eps a b * ((g2 S.Ψ) ((tp (ph b)) (ph a))) ((tp w) u)) = ((g2 S.Ψ) ((tp (ph a)) (ph b))) ((tp u) w) + eps a b * ((g2 S.Ψ) ((tp (ph b)) (ph a))) ((tp u) w)
    rw [g2_swap _ _ _ w, g2_swap _ _ _ w, mul_add, ← mul_assoc, eps_sq]; /-> ⊢ … + 1 * ((g2 S.Ψ) ((tp (ph a)) (ph b))) ((tp u) w) = ((g2 S.Ψ) ((tp (ph a)) (ph b))) ((tp u) w) + eps a b * ((g2 S.Ψ) ((tp (ph b)) (ph a))) ((tp u) w) -/ ring
  generalize g2 S.Ψ (ee a b) = L at *
  --> L : T2 →ₗ[ℝ] ℝ;  sw : ∀ (u w : TS), eps a b * L ((tp w) u) = L ((tp u) w)
  --> ⊢ L (gI a b) = ∑ c ∈ range lM, ∑ d ∈ range lM, … * L ((tp (ph c)) (ph d)) + 2 * ∑ x ∈ fam, cI a b x * L ((tp (oA x)) (yB x))
  have e (t) : term t = ∑ c ∈ range lM, ∑ d ∈ range lM, (tpr (tA t) c * Sin2 d t) • tp (ph c) (ph d) + (tp (oo (tA t)) (R4.ρ (tG t) (yy (tB t))) + tp (yy (tA t)) (R4.ρ (tG t) (oo (tB t)))) := by
    have : ∑ c ∈ range lM, ∑ d ∈ range lM, (tpr (tA t) c * Sin2 d t) • tp (ph c) (ph d) = tp (ta (tA t)) (R4.ρ (tG t) (ta (tB t))) := by
      simp only [ta, map_sum, LinearMap.sum_apply]; rw [sum_comm]; sc c hc; sc d hd; simp [ph_cov G _ _ (t4 t), Sin2]; /-> c : ℕ;  hc : c < lM;  d : ℕ;  hd : d < lM  ⊢ (tpr (tA t) d * (tpr (tB t) c * chi (lir c) (tG t))) • (tp (ph d)) (ph c) = tpr (tB t) c • chi (lir c) (tG t) • tpr (tA t) d • (tp (ph d)) (ph c) -/ module
    rw [this]; simp [term, oo, yy, gam]; module
  simp only [gI, e, map_sum, map_smul, map_add, smul_eq_mul]; rw [scong fun _ _ => mul_add .., sum_add_distrib]; congr 1
  --> ⊢ ∑ x ∈ range nL, tc a b x * ∑ x_1 ∈ range lM, ∑ x_2 ∈ range lM, tpr (tA x) x_1 * Sin2 x_2 x * L ((R8.P (hB a b)) ((tp (ph x_1)) (ph x_2))) = …
  · simp only [mul_sum (range lM)]; rw [← sum_comm_cycle]; sc c hc; sc d hd
    --> c : ℕ;  hc : c < lM;  d : ℕ;  hd : d < lM
    --> ⊢ ∑ z ∈ range nL, tc a b z * (tpr (tA z) c * Sin2 d z * L ((R8.P (hB a b)) ((tp (ph c)) (ph d)))) = …
    simp only [P8_ph G, map_smul, map_add, smul_eq_mul, sw]; split; swap; /-> h✝ : ¬hB c d % 4 = hB a b % 4  ⊢ ∑ x ∈ range nL, tc a b x * (tpr (tA x) c * Sin2 d x * (0 * (L ((tp (ph c)) (ph d)) + L ((tp (ph c)) (ph d))))) = 0 * L ((tp (ph c)) (ph d)) -/ simp
    --> h✝ : hB c d % 4 = hB a b % 4
    --> ⊢ ∑ x ∈ range nL, tc a b x * (tpr (tA x) c * Sin2 d x * (4 * (L ((tp (ph c)) (ph d)) + L ((tp (ph c)) (ph d))))) = (8 * …) * L ((tp (ph c)) (ph d))
    simp only [mul_sum, sum_mul, Sin1]; /-> ⊢ … = ∑ i ∈ range nL, 8 * (tc a b i * tpr (tA i) c * Sin2 d i) * L ((tp (ph c)) (ph d)) -/ scr
  --> ⊢ ∑ x ∈ range nL, tc a b x * (L ((R8.P (hB a b)) ((tp (oo (tA x))) ((R4.ρ (tG x)) (yy (tB x))))) + L ((R8.P (hB a b)) ((tp (yy (tA x))) ((R4.ρ (tG x)) (oo (tB x)))))) = …
  rw [fam, sum_product]; simp only [sum8, P8_tp, map_sum, ← sum_add_distrib, mul_sum]; sc t ht; sc g hg
  --> t : ℕ;  ht : t < nL;  g : ℕ;  hg : g < 4  ⊢ (long)
  simp only [cI, oy t hg, chi_hB a b hg, map_smul, map_add, smul_eq_mul]
  rw [sw, ← sw (R4.ρ g (yy (tA t)))]; ring
omit G F in
def WW (a b c d : ℕ) : ℝ := W1 a b c d + eps b a * W1 b a c d
theorem pair_main (S : St) : (S4 lM fun a b c d => WW a b c d * S.Γ ph a b c d) +
    4 * ∑ i ∈ range 12, ∑ j ∈ range 12, g2 S.Ψ (∑ x ∈ fam, tp (oA x) (yF x i j)) (tp (ph i) (ph j)) ≤
    2 * ∑ i, ∑ j ∈ Iio i, ∫ x, Ks.k ‖x i - x j‖ * S.ψ x ^ 2 ∨ ¬Pot.Facts := by
  refine or_not_of_imp fun P => le_of_eq_of_le ?_ (S.pair Kp Ks (Kp_Ks P) (range lM ×ˢ range lM) (fun x => FF x.1 x.2) fun x => ee x.1 x.2)
  --> P : Pot.Facts
  --> ⊢ … = 2 * ∑ a ∈ range lM ×ˢ range lM, ((g2 S.Ψ) (FF a.1 a.2)) (ee a.1 a.2) - ∑ a ∈ range lM ×ˢ range lM, ∑ b ∈ range lM ×ˢ range lM, (Kp.P (FF a.1 a.2)) (FF b.1 b.2) * ((g2 S.Ψ) (ee a.1 a.2)) (ee b.1 b.2)
  have e1 : (S4 lM fun a b c d => WW a b c d * S.Γ ph a b c d) = S4 lM fun a b c d => W1 a b c d * g2 S.Ψ (ee a b) (tp (ph c) (ph d)) := by
    simp only [WW, add_mul, S4_add]; rw [s12 _ (fun a b c d => eps b a * _ * _), ← S4_add]; apply S4_congr; intros; simp [ee, St.Γ]; ring
  have e2 : ∑ i ∈ range 12, ∑ j ∈ range 12, g2 S.Ψ (∑ x ∈ fam, tp (oA x) (yF x i j)) (tp (ph i) (ph j)) =
      ∑ a ∈ range lM, ∑ b ∈ range lM, if a < 12 ∧ b < 12 then ∑ x ∈ fam, cI a b x * g2 S.Ψ (ee a b) (tp (oA x) (yB x)) else 0 := by
    simp only [ite_and, sum_ite_irrel, sum_const_zero, sum_lt F.1.2, g2_comm _ (ee _ _)]
    --> ⊢ … = ∑ i ∈ range 12, ∑ i_1 ∈ range 12, ∑ x ∈ fam, cI i i_1 x * ((g2 S.Ψ) ((tp (oA x)) (yB x))) (ee i i_1)
    simp only [ee, yF, cO, map_sum, map_smul, map_add, LinearMap.sum_apply, LinearMap.smul_apply, LinearMap.add_apply, smul_eq_mul, add_mul, mul_add, sum_add_distrib]; congr 1
    --> ⊢ ∑ x ∈ range 12, ∑ x_1 ∈ range 12, ∑ x_2 ∈ fam, eps x_1 x * cI x_1 x x_2 * ((g2 S.Ψ) ((tp (oA x_2)) (yB x_2))) ((tp (ph x)) (ph x_1)) = ∑ x ∈ range 12, ∑ x_1 ∈ range 12, ∑ x_2 ∈ fam, cI x x_1 x_2 * (eps x x_1 * ((g2 S.Ψ) ((tp (oA x_2)) (yB x_2))) ((tp (ph x_1)) (ph x)))
    all_goals first | (rw [sum_comm]; sc i hi; sc j hj; sc x hx; first | ring1 | (rw [g2_comm]; ring1)) | (sc i hi; sc j hj; sc x hx; rw [g2_comm])
  rw [e1, e2]; simp only [sum_product, S4]; rw [mul_sum, mul_sum, ← sum_add_distrib, ← sum_sub_distrib]; sc a ha
  --> a : ℕ;  ha : a < lM
  --> ⊢ (∑ x ∈ range lM, ∑ x_1 ∈ range lM, ∑ x_2 ∈ range lM, W1 a x x_1 x_2 * ((g2 S.Ψ) (ee a x)) ((tp (ph x_1)) (ph x_2)) + 4 * ∑ b ∈ range lM, if a < 12 ∧ b < 12 then ∑ x ∈ fam, cI a b x * ((g2 S.Ψ) (ee a b)) ((tp (oA x)) (yB x)) else 0) = 2 * ∑ x ∈ range lM, ((g2 S.Ψ) (FF a x)) (ee a x) - ∑ x ∈ range lM, ∑ x_1 ∈ range lM, ∑ x_2 ∈ range lM, (Kp.P (FF a x)) (FF x_1 x_2) * ((g2 S.Ψ) (ee a x)) (ee x_1 x_2)
  rw [mul_sum, mul_sum, ← sum_add_distrib, ← sum_sub_distrib]; sc b hb
  --> b : ℕ;  hb : b < lM
  --> ⊢ (∑ x ∈ range lM, ∑ x_1 ∈ range lM, W1 a b x x_1 * ((g2 S.Ψ) (ee a b)) ((tp (ph x)) (ph x_1)) + 4 * …) = 2 * ((g2 S.Ψ) (FF a b)) (ee a b) - ∑ x ∈ range lM, ∑ x_1 ∈ range lM, (Kp.P (FF a b)) (FF x x_1) * ((g2 S.Ψ) (ee a b)) (ee x x_1)
  have e3 : ∑ c ∈ range lM, ∑ d ∈ range lM, W1 a b c d * g2 S.Ψ (ee a b) (tp (ph c) (ph d)) =
      2 * ∑ j ∈ range (bsz (hB a b)), Ym a b j * g2 S.Ψ (ee a b) (ee (bpa (hB a b) j) (bpb (hB a b) j)) - ∑ c ∈ range lM, ∑ d ∈ range lM, Kp.P (FF a b) (FF c d) * g2 S.Ψ (ee a b) (ee c d) +
      (if a < 12 ∧ b < 12 then 2 else 0) * ∑ c ∈ range lM, ∑ d ∈ range lM, (if hB c d % 4 = hB a b % 4 then 8 * ∑ t ∈ range nL, Sin1 a b c t * Sin2 d t else 0) * g2 S.Ψ (ee a b) (tp (ph c) (ph d)) := by
    rw [(blk F).sum (h8 a b) fun j c d => Ym a b j * g2 S.Ψ (ee a b) (ee c d)]
    --> ⊢ … = (2 * ∑ a_1 ∈ range lM, ∑ b_1 ∈ range lM, if hB a_1 b_1 = hB a b then Ym a b (bps a_1 b_1) * ((g2 S.Ψ) (ee a b)) (ee a_1 b_1) else 0) - … + …
    simp only [mul_sum (range lM), ← sum_sub_distrib, ← sum_add_distrib]; sc c hc; sc d hd
    --> c : ℕ;  hc : c < lM;  d : ℕ;  hd : d < lM
    --> ⊢ … = (2 * if hB c d = hB a b then Ym a b (bps c d) * ((g2 S.Ψ) (ee a b)) (ee c d) else 0) - … + (if a < 12 ∧ b < 12 then 2 else 0) * (… * …)
    rw [PF_eq G F, W1, ite_and]; by_cases e : hB c d = hB a b
    --> e : hB c d = hB a b  ⊢ (long)
    · have q : eps c d = eps a b := by have := x4 a b; have := x4 c d; unfold hB at e; unfold eps; /-> e : (xr (lir c) (lir d) + if c < d then 4 else 0) = xr (lir a) (lir b) + if a < b then 4 else 0;  this✝ : xr (lir a) (lir b) < 4;  this : xr (lir c) (lir d) < 4  ⊢ (if c < d then -1 else 1) = if a < b then -1 else 1 -/ split_ifs at e ⊢ <;> first | rfl | omega
      have : g2 S.Ψ (ee a b) (ee c d) = 2 * g2 S.Ψ (ee a b) (tp (ph c) (ph d)) := by
        simp only [ee, q, map_add, map_smul, LinearMap.add_apply, LinearMap.smul_apply, smul_eq_mul]
        --> ⊢ ((g2 S.Ψ) ((tp (ph a)) (ph b))) ((tp (ph c)) (ph d)) + eps a b * ((g2 S.Ψ) ((tp (ph b)) (ph a))) ((tp (ph c)) (ph d)) + eps a b * (((g2 S.Ψ) ((tp (ph a)) (ph b))) ((tp (ph d)) (ph c)) + eps a b * ((g2 S.Ψ) ((tp (ph b)) (ph a))) ((tp (ph d)) (ph c))) = 2 * (((g2 S.Ψ) ((tp (ph a)) (ph b))) ((tp (ph c)) (ph d)) + eps a b * ((g2 S.Ψ) ((tp (ph b)) (ph a))) ((tp (ph c)) (ph d)))
        rw [g2_swap _ _ _ (ph d), g2_swap _ _ _ (ph d)]; unfold eps; /-> ⊢ … + (if a < b then -1 else 1) * … + (if a < b then -1 else 1) * (… + (if a < b then -1 else 1) * ((g2 S.Ψ) ((tp (ph a)) (ph b))) ((tp (ph c)) (ph d))) = 2 * (((g2 S.Ψ) ((tp (ph a)) (ph b))) ((tp (ph c)) (ph d)) + (if a < b then -1 else 1) * ((g2 S.Ψ) ((tp (ph b)) (ph a))) ((tp (ph c)) (ph d))) -/ split <;> ring
      simp only [this, e, if_true]; /-> ⊢ (4 * Ym a b (bps c d) - 2 * PF a b c d + if a < 12 ∧ b < 12 then 16 * … else 0) * … = 2 * (Ym a b (bps c d) * (2 * ((g2 S.Ψ) (ee a b)) ((tp (ph c)) (ph d)))) - PF a b c d * (2 * ((g2 S.Ψ) (ee a b)) ((tp (ph c)) (ph d))) + (if a < 12 ∧ b < 12 then 2 else 0) * ((8 * ∑ t ∈ range nL, Sin1 a b c t * Sin2 d t) * ((g2 S.Ψ) (ee a b)) ((tp (ph c)) (ph d))) -/ split <;> ring
    --> e : ¬hB c d = hB a b  ⊢ (long)
    · simp only [if_neg e]; /-> ⊢ (0 + if a < 12 ∧ b < 12 then if hB c d % 4 = hB a b % 4 then 16 * … else 0 else 0) * … = 2 * 0 - 0 * ((g2 S.Ψ) (ee a b)) (ee c d) + (if a < 12 ∧ b < 12 then 2 else 0) * ((if hB c d % 4 = hB a b % 4 then 8 * ∑ t ∈ range nL, Sin1 a b c t * Sin2 d t else 0) * ((g2 S.Ψ) (ee a b)) ((tp (ph c)) (ph d))) -/ split_ifs <;> ring
  rw [e3, g2_comm _ (FF a b)]; generalize ∑ c ∈ range lM, ∑ d ∈ range lM, Kp.P (FF a b) (FF c d) * g2 S.Ψ (ee a b) (ee c d) = Q
  --> Q : ℝ
  --> ⊢ (2 * ∑ j ∈ range (bsz (hB a b)), Ym a b j * ((g2 S.Ψ) (ee a b)) (ee (bpa (hB a b) j) (bpb (hB a b) j)) - Q + (if a < 12 ∧ b < 12 then 2 else 0) * ∑ c ∈ range lM, ∑ d ∈ range lM, (if hB c d % 4 = hB a b % 4 then 8 * ∑ t ∈ range nL, Sin1 a b c t * Sin2 d t else 0) * ((g2 S.Ψ) (ee a b)) ((tp (ph c)) (ph d)) + …) = 2 * ((g2 S.Ψ) (ee a b)) (FF a b) - Q
  rw [FF, map_add, bsumr]; by_cases o : a < 12 ∧ b < 12
  --> o : a < 12 ∧ b < 12
  --> ⊢ … = 2 * (∑ j ∈ range (bsz (hB a b)), Ym a b j * ((g2 S.Ψ) (ee a b)) (ee (bpa (hB a b) j) (bpb (hB a b) j)) + ((g2 S.Ψ) (ee a b)) (if a < 12 ∧ b < 12 then gI a b else 0)) - Q
  · simp only [if_pos o, gI_split G]; /-> ⊢ … + 2 * … + 4 * … = 2 * (… + (∑ c ∈ range lM, ∑ d ∈ range lM, (if hB c d % 4 = hB a b % 4 then 8 * ∑ t ∈ range nL, Sin1 a b c t * Sin2 d t else 0) * ((g2 S.Ψ) (ee a b)) ((tp (ph c)) (ph d)) + 2 * ∑ x ∈ fam, cI a b x * ((g2 S.Ψ) (ee a b)) ((tp (oA x)) (yB x)))) - Q -/ ring
  --> o : ¬(a < 12 ∧ b < 12)
  --> ⊢ … = 2 * (∑ j ∈ range (bsz (hB a b)), Ym a b j * ((g2 S.Ψ) (ee a b)) (ee (bpa (hB a b) j) (bpb (hB a b) j)) + ((g2 S.Ψ) (ee a b)) (if a < 12 ∧ b < 12 then gI a b else 0)) - Q
  · simp only [if_neg o, map_zero]; /-> ⊢ … + 0 * … + 4 * 0 = 2 * (… + 0) - Q -/ ring

omit F in
theorem gso_eq (r a) : gso r a = So (gm r) (ph a) := by
  rw [ph_eq G, bsumr, gso]; sc p hp; congr 1; /-> p : ℕ;  hp : p < nP  ⊢ cl1 r 0 * cl1 (cpr p) 0 * kov (cl1 r 1 + cl1 (cpr p) 1) (n3 (cl1 r 2 - chi 1 (cpg p) * cl1 (cpr p) 2) (cl1 r 3 - chi 2 (cpg p) * cl1 (cpr p) 3) (cl1 r 4 - cl1 (cpr p) 4)) = (So (gm r)) (gp p) -/ exact So_K (cl_one _) (cl_one _) _
theorem yso_eq (r) {a} (ha : a < lM) : So (yy r) (ph a) = yso r a := by
  have : So (ta r) (ph a) = tpr r a := by
    rw [ta, bsuml, ← sum_dl ha (tpr r)]; sc b hb; /-> b : ℕ;  hb : b < lM  ⊢ tpr r b * (So (ph b)) (ph a) = dl a b * tpr r b -/ rw [ph_on G F b hb a ha, dl_comm, mul_comm]
  simp [yy, yso, gso_eq G, this]; /-> ⊢ 2⁻¹ * (So (gm r)) (ph a) + 2⁻¹ * tpr r a = ((So (gm r)) (ph a) + tpr r a) / 2 -/ ring
omit F in
theorem So_rho {g} (hg : g < 4) (u a) : So (R4.ρ g u) (ph a) = chi (lir a) g * So u (ph a) := by
  rw [So_inv.move hg, ph_cov G a g hg]; /-> ⊢ (So u) (chi (lir a) g • ph a) = chi (lir a) g * (So u) (ph a) -/ simp
theorem YY_eq (r s) {g} (hg : g < 4) : So (yy r) (R4.ρ g (yy s)) = YY r s g := by
  have A : So (yy r) (R4.ρ g (ta s)) = ∑ a ∈ range lM, chi (lir a) g * (tpr s a * yso r a) := by
    rw [← So_inv.move hg, ta, bsumr]; sc a ha; rw [So_rho G hg, yso_eq G F r ha]; /-> a : ℕ;  ha : a < lM  ⊢ tpr s a * (chi (lir a) g * yso r a) = chi (lir a) g * (tpr s a * yso r a) -/ ring
  have B : So (ta r) (gam s g) = ∑ a ∈ range lM, chi (lir a) g * (tpr r a * gso s a) := by
    rw [So_comm, ta, bsumr]; sc a ha; rw [So_rho G hg, gso_eq G]; /-> a : ℕ;  ha : a < lM  ⊢ tpr r a * (chi (lir a) g * (So (gm s)) (ph a)) = chi (lir a) g * (tpr r a * (So (gm s)) (ph a)) -/ ring
  change _ = kv kov (cl1 r) (cl1 s) g / 4 + _
  --> ⊢ (So (yy r)) ((R4.ρ g) (yy s)) = kv kov (cl1 r) (cl1 s) g / 4 + (∑ a ∈ range lM, chi (lir a) g * (tpr r a * gso s a + 2 * (tpr s a * yso r a))) / 4
  rw [So_K (cl_one _) (cl_one _), yy.eq_1 s]; simp only [map_smul, map_add, A]
  --> ⊢ (1 / 2) • ((So (yy r)) ((R4.ρ g) (gm s)) + ∑ a ∈ range lM, chi (lir a) g * (tpr s a * yso r a)) = (So (gm r)) ((R4.ρ g) (gm s)) / 4 + …
  simp only [yy, map_smul, map_add, LinearMap.add_apply, LinearMap.smul_apply, smul_eq_mul, B, mul_add, sum_add_distrib,
    show ∀ x y : ℝ, x * (2 * y) = x * y * 2 from fun _ _ => by ring, ← sum_mul]; /-> ⊢ 1 / 2 * (1 / 2 * (So (gm r)) ((R4.ρ g) (gm s))) + 1 / 2 * (1 / 2 * ∑ a ∈ range lM, chi (lir a) g * (tpr r a * gso s a)) + 1 / 2 * … = (So (gm r)) ((R4.ρ g) (gm s)) / 4 + (∑ a ∈ range lM, chi (lir a) g * (tpr r a * gso s a) + (∑ a ∈ range lM, chi (lir a) g * (tpr s a * yso r a)) * 2) / 4 -/ ring
theorem ridge_eq (i j k l) : (∑ x ∈ fam, ∑ y ∈ fam, So (yF x i j) (yF y k l) * GF x y) + ∑ x ∈ fam, ∑ y ∈ fam, So (yF x j i) (yF y l k) * GF x y = 2 * RS i j k l := by
  have e (x y i j k l) : So (yF x i j) (yF y k l) * GF x y = cO i j x * cO k l y * rk x.1 x.2 y.1 y.2 := by
    simp only [yF, map_smul, LinearMap.smul_apply, smul_eq_mul, yB]
    --> ⊢ cO k l y * (cO i j x * (So ((R4.ρ (fg x.1 (fl x.2))) (yy (fr x.1 (fl x.2))))) ((R4.ρ (fg y.1 (fl y.2))) (yy (fr y.1 (fl y.2))))) * GF x y = …
    rw [So_inv.move (fg4 ..), R4.mul _ (fg4 ..) _ (fg4 ..), YY_eq G F _ _ (g4.lt _ (fg4 ..) _ (fg4 ..)), rk, GF]; /-> ⊢ cO k l y * (cO i j x * YY (fr x.1 (fl x.2)) (fr y.1 (fl y.2)) (xr (fg x.1 (fl x.2)) (fg y.1 (fl y.2)))) * GM (fr x.1 x.2) (fr y.1 y.2) (xr (fg x.1 x.2) (fg y.1 y.2)) = cO i j x * cO k l y * (YY (fr x.1 (fl x.2)) (fr y.1 (fl y.2)) (xr (fg x.1 (fl x.2)) (fg y.1 (fl y.2))) * GM (fr x.1 x.2) (fr y.1 y.2) (xr (fg x.1 x.2) (fg y.1 y.2))) -/ ring
  have flip (i j) (f : ℕ × ℕ → ℝ) : ∑ x ∈ fam, cO j i x * f x = ∑ x ∈ fam, cO i j x * f (x.1, fl x.2) := by
    simp only [fam, sum_product, sum8]; sc t ht; sc g hg
    --> t : ℕ;  ht : t < nL;  g : ℕ;  hg : g < 4
    --> ⊢ cO j i (t, g) * f (t, g) + cO j i (t, g + 4) * f (t, g + 4) = cO i j (t, g) * f (t, fl g) + cO i j (t, g + 4) * f (t, fl (g + 4))
    rw [show fl g = g + 4 by unfold fl; omega, show fl (g + 4) = g by unfold fl; /-> ⊢ (g + 4 + 4) % 8 = g -/ omega]
    --> ⊢ … = cO i j (t, g) * f (t, g + 4) + cO i j (t, g + 4) * f (t, g)
    simp only [cO, cI, chi_hB _ _ hg, eps]; split_ifs <;> ring
  have red (t u) (g) (hg : g < 8) (e) (he : e < 8) : rk t g u e + rk t (fl g) u (fl e) = RR t u (xr g e) := by
    have D : ∀ g < 8, ∀ e < 8, ∀ p < 4, ∀ q < 4, xr (if g < 4 then g % 4 else xr (g % 4) p) (if e < 4 then e % 4 else xr (e % 4) q) =
      xr (if g / 4 * 4 < 4 then g / 4 * 4 % 4 else xr (g / 4 * 4 % 4) p) (if xr (g % 4) e < 4 then xr (g % 4) e % 4 else xr (xr (g % 4) e % 4) q) := by
      intro g hg; /-> hg✝ : g✝ < 8 -/ interval_cases g <;> decide
    have D' (g) (hg : g < 8) (e) (he : e < 8) : xr (fg t g) (fg u e) = xr (fg t (g / 4 * 4)) (fg u (xr (g % 4) e)) := D g hg e he _ (t4 t) _ (t4 u)
    have f8 (g) : fl g < 8 := Nat.mod_lt _ (by simp)
    have ff (g) (h : g < 8) : fl (fl g) = g := by unfold fl; /-> ⊢ ((g + 4) % 8 + 4) % 8 = g -/ omega
    simp only [RR, rk, ff g hg, ff e he]; rw [D' g hg e he, D' _ (f8 g) _ (f8 e)]
    obtain ⟨X, hX⟩ : ∃ X : ℕ → ℕ → ℕ, ∀ a b, xr (fg t a) (fg u b) = X a b := ⟨_, fun _ _ => rfl⟩
    simp only [hX]; clear * - hg he
    interval_cases g <;> interval_cases e <;> simp [fl, xr, fr] <;> ring
  have rg (a b c d) : ∑ x ∈ fam, ∑ y ∈ fam, cI a b x * cI c d y * (rk x.1 x.2 y.1 y.2 + rk x.1 (fl x.2) y.1 (fl y.2)) = RG a b c d := by
    trans ∑ t ∈ range nL, ∑ u ∈ range nL, tc a b t * tc c d u * if hB a b = hB c d then (8:ℕ) * RH t (hB c d) u else 0
    --> ⊢ … = ∑ t ∈ range nL, ∑ u ∈ range nL, tc a b t * tc c d u * if hB a b = hB c d then ↑8 * RH t (hB c d) u else 0
    · simp only [fam, sum_product]; sc t ht; rw [sum_comm]; sc u hu
      --> t : ℕ;  ht : t < nL;  u : ℕ;  hu : u < nL
      --> ⊢ ∑ x ∈ range 8, ∑ x_1 ∈ range 8, cI a b (t, x) * cI c d (u, x_1) * (rk t x u x_1 + rk t (fl x) u (fl x_1)) = …
      rw [RH, ← g8.fold (h8 a b) (h8 c d)]; simp only [mul_sum]; sc g hg; sc e he; rw [red t u g hg e he, cI, cI]; /-> g : ℕ;  hg : g < 8;  e : ℕ;  he : e < 8  ⊢ tc a b (t, g).1 * chi (hB a b) (t, g).2 * (tc c d (u, e).1 * chi (hB c d) (u, e).2) * RR t u (xr g e) = tc a b t * tc c d u * (chi (hB a b) g * chi (hB c d) e * RR t u (xr g e)) -/ ring
    --> ⊢ (∑ t ∈ range nL, ∑ u ∈ range nL, tc a b t * tc c d u * if hB a b = hB c d then ↑8 * RH t (hB c d) u else 0) = RG a b c d
    · unfold RG; split; swap; simp; simp only [RGt, mul_sum]; push_cast; /-> h✝ : hB a b = hB c d  ⊢ ∑ x ∈ range nL, ∑ x_1 ∈ range nL, tc a b x * tc c d x_1 * (8 * RH x (hB c d) x_1) = ∑ x ∈ range nL, ∑ i ∈ range nL, 8 * (tc a b x * (tc c d i * RH x (hB c d) i)) -/ scr
  simp only [e, mul_assoc, ← mul_sum]; rw [flip i j]; simp only [flip k l]
  --> ⊢ ∑ x ∈ fam, cO i j x * ∑ i ∈ fam, cO k l i * rk x.1 x.2 i.1 i.2 + ∑ x ∈ fam, cO i j x * ∑ x_1 ∈ fam, cO k l x_1 * rk x.1 (fl x.2) x_1.1 (fl x_1.2) = 2 * RS i j k l
  rw [RS, mul_div_cancel₀ _ two_ne_zero]; simp only [← rg, mul_sum, ← sum_add_distrib, cO]; scr
theorem fock_eq (i) : ∑ j ∈ range 12, ∑ x ∈ fam, (2 * So (yF x i j) (ph j) - So (yF x j i) (ph j)) • oA x = R4.P (lir i) (∑ r ∈ range nF, Fkr i r • oo r) := by
  have T := F.2.2.2.2.2.1
  --> T : ∀ t < nL, tA t < nF ∧ tB t < nF
  simp only [Fkr, add_smul, sum_add_distrib]; rw [gather fun t ht => (T t ht).1, gather fun t ht => (T t ht).2, ← sum_add_distrib, map_sum]
  --> ⊢ … = ∑ x ∈ range nL, (R4.P (lir i)) (FkA i x • oo (tA x) + FkB i x • oo (tB x))
  simp only [fam, sum_product]; rw [sum_comm]; sc t ht
  --> t : ℕ;  ht : t < nL
  --> ⊢ ∑ x ∈ range 12, ∑ y ∈ range 8, (2 * (So (yF (t, y) i x)) (ph x) - (So (yF (t, y) x i)) (ph x)) • oA (t, y) = (R4.P (lir i)) (FkA i t • oo (tA t) + FkB i t • oo (tB t))
  simp only [FkA, FkB, sum_smul, ← sum_add_distrib, map_sum]; sc j hj
  --> j : ℕ;  hj : j < 12
  --> ⊢ ∑ y ∈ range 8, (2 * (So (yF (t, y) i j)) (ph j) - (So (yF (t, y) j i)) (ph j)) • oA (t, y) = (R4.P (lir i)) (((2 * tco i j t - tco j i t) * chi (lir j) (tG t) * yso (tB t) j) • oo (tA t) + ((2 * tco j i t - tco i j t) * chi (lir i) (tG t) * yso (tA t) j) • oo (tB t))
  have c (u) : R4.P (lir i) u = chi (lir i) (tG t) • R4.P (lir i) (R4.ρ (tG t) u) := by
    simp only [R4.P_eq]; rw [← g4.shift (t4 t), smul_sum]; sc g hg; /-> g : ℕ;  hg : g < 4  ⊢ chi (lir i) (xr (tG t) g) • (R4.ρ (xr (tG t) g)) u = chi (lir i) (tG t) • chi (lir i) g • (R4.ρ g) ((R4.ρ (tG t)) u) -/ rw [R4.mul g hg _ (t4 t), g4.chi (i4 i) (t4 t) hg, mul_smul, xr_comm]
  rw [map_add, map_smul, map_smul, c (oo (tB t))]; simp only [R4.P_eq, smul_sum, ← sum_add_distrib, sum8]; sc g hg
  --> g : ℕ;  hg : g < 4
  --> ⊢ (2 * (So (yF (t, g) i j)) (ph j) - (So (yF (t, g) j i)) (ph j)) • oA (t, g) + (2 * (So (yF (t, g + 4) i j)) (ph j) - (So (yF (t, g + 4) j i)) (ph j)) • oA (t, g + 4) = … • chi (lir i) g • (R4.ρ g) (oo (tA t)) + … • chi (lir i) (tG t) • chi (lir i) g • (R4.ρ g) ((R4.ρ (tG t)) (oo (tB t)))
  simp only [yF, map_smul, LinearMap.smul_apply, smul_eq_mul, oy t hg, So_rho G hg, So_rho G (t4 t), yso_eq G F _ (hj.trans_le F.1.2), cO, cI, chi_hB _ _ hg, tco]
  have a := chi_sq (lir j) g; have b := chi_sq (lir i) (tG t); have c := eps_sq i j; have d := eps_sq j i
  --> a : chi (lir j) g * chi (lir j) g = 1;  b : chi (lir i) (tG t) * chi (lir i) (tG t) = 1
  --> c : eps i j * eps i j = 1;  d : eps j i * eps j i = 1  ⊢ (long)
  clear * - a b c d; match_scalars <;> grind
end X
end
end

-- Module Sd
def Sd.Facts : Prop :=
  ((∀ «a» : ℕ, «a» < (Numerics.«lM») → (∀ «b» : ℕ, «b» < (Numerics.«lM») → (((Numerics.«hQ» «a» «b») < (4 : ℕ)) ∧ (((Numerics.«qps» «a» «b») < (Numerics.«qsz» (Numerics.«hQ» «a» «b»))) ∧ (((Numerics.«qpa» (Numerics.«hQ» «a» «b») (Numerics.«qps» «a» «b»)) = «a») ∧ … (the rest restates the numerics in Lean)
section
noncomputable section
namespace X
open Finset Numerics QM
theorem Blk.ps {M n h ps sz pa pb} (B : Blk M n h ps sz pa pb) (Z : ℕ → ℕ → ℕ → ℕ → ℝ)
    (H : (∀ a < M, ∀ b < M, ∀ c < M, ∀ d < M, h a b = h c d ∨ Z a b c d = 0) ∧ ∀ k < n, psd (sz k) fun i j => Z (pa k i) (pb k i) (pa k j) (pb k j)) : PS4 M Z := fun w => by
  --> ⊢ 0 ≤ S4 M fun a b c d => Z a b c d * ⟪w a b, w c d⟫
  refine (sum_nonneg fun k hk => Fock.sum_inner_nonneg (H.2 k (mr hk)) fun i => w (pa k i) (pb k i)).trans_eq ?_
  --> ⊢ ∑ i ∈ range n, ∑ i_1 ∈ range (sz i), ∑ j ∈ range (sz i), Z (pa i i_1) (pb i i_1) (pa i j) (pb i j) * ⟪w (pa i i_1) (pb i i_1), w (pa i j) (pb i j)⟫ = …
  rw [scong fun k hk => B.sum (mr hk) fun _ a b => ∑ j ∈ range (sz k), Z a b (pa k j) (pb k j) * ⟪w a b, w (pa k j) (pb k j)⟫, ← sum_comm_cycle, S4]
  --> ⊢ (∑ x ∈ range M, ∑ y ∈ range M, ∑ z ∈ range n, if h x y = z then ∑ j ∈ range (sz z), Z x y (pa z j) (pb z j) * ⟪w x y, w (pa z j) (pb z j)⟫ else 0) = ∑ a ∈ range M, ∑ b ∈ range M, ∑ c ∈ range M, ∑ d ∈ range M, Z a b c d * ⟪w a b, w c d⟫
  sc a ha; sc b hb; have l := (B.1 a ha b hb).1
  --> a : ℕ;  ha : a < M;  b : ℕ;  hb : b < M;  l : h a b < n
  --> ⊢ (∑ z ∈ range n, if h a b = z then ∑ j ∈ range (sz z), Z a b (pa z j) (pb z j) * ⟪w a b, w (pa z j) (pb z j)⟫ else 0) = …
  rw [sum_ite_eq, if_pos (rm l), B.sum l fun _ c d => Z a b c d * ⟪w a b, w c d⟫]; sc c hc; sc d hd
  --> c : ℕ;  hc : c < M;  d : ℕ;  hd : d < M
  --> ⊢ (if h c d = h a b then Z a b c d * ⟪w a b, w c d⟫ else 0) = Z a b c d * ⟪w a b, w c d⟫
  rcases H.1 a ha b hb c hc d hd with e | e <;> simp [e]
theorem fold2 (n : ℕ) {h k} (hh : h < 4) (hk : k < 4) (x y : ℕ → ℝ) :
    ∑ a ∈ range n ×ˢ range 4, ∑ b ∈ range n ×ˢ range 4, x a.1 * chi h a.2 * (y b.1 * chi k b.2) * mok a.1 b.1 (xr a.2 b.2) =
    ∑ a ∈ range n, ∑ b ∈ range n, x a * y b * if h = k then 4 * ∑ g ∈ range 4, chi k g * mok a b g else 0 := by
  simp only [sum_product]; sc a ha; rw [sum_comm]; sc b hb
  --> a : ℕ;  ha : a < n;  b : ℕ;  hb : b < n
  --> ⊢ ∑ x_1 ∈ range 4, ∑ x_2 ∈ range 4, x a * chi h x_1 * (y b * chi k x_2) * mok a b (xr x_1 x_2) = …
  have := g4.fold hh hk (mok a b); rw [Nat.cast_ofNat] at this; rw [← this]; simp only [mul_sum]; /-> this : ∑ g ∈ range 4, ∑ e ∈ range 4, chi h g * chi k e * mok a b (xr g e) = if h = k then 4 * ∑ e ∈ range 4, chi k e * mok a b e else 0  ⊢ … = ∑ x_1 ∈ range 4, ∑ i ∈ range 4, x a * y b * (chi h x_1 * chi k i * mok a b (xr x_1 i)) -/ scr
def sv (b : ℕ) : TS := ∑ k ∈ range nZ, ∑ a ∈ range lM, Za k a b • ml (gm (nF + moi k)) (ph a)
def eta (a : ℕ) : TS := (1 / 2 : ℝ) • R4.P (lir a) (sv a) + (if a < 12 then R4.P (lir a) (∑ r ∈ range nF, Fkr a r • oo r) else 0) -
  (1 / 2 : ℝ) • ∑ b ∈ range lM, HH a b • ph b
def OneBody : Prop := ∀ (u : TS) (z : ℕ × ℕ → ℝ), 2 * ∑ a ∈ fam, So (oA a) u * z a - ∑ a ∈ fam, ∑ b ∈ fam, GF a b * (z a * z b) ≤
  form₁ Vf u.f u.f + 2 * ∑ a ∈ range lM, So (eta a) u * So (ph a) u
theorem St.LK (S : St) (K : Ker) : S.L.R (fun x => ∑ i, ∑ j ∈ Iio i, K.k ‖x i - x j‖) (∑ i, ∑ j ∈ Iio i, ∫ x, K.k ‖x i - x j‖ * S.ψ x ^ 2) :=
  S.L.sum _ fun i _ => S.L.sum _ fun j _ => ⟨K.w.comp (A := fun x : Config 24 => x i - x j) (by fun_prop), rfl⟩
theorem energy_split (S : St) : (molecule 24 12 nuclei).energy S.ψ = eNuc - 24 * kap0 - 276 * vee + S.E1 Vf -
    ∑ k ∈ range nMo ×ˢ range 4, moc k.1 * ⟪S.Nv (gam (nF + moi k.1) k.2), S.Ψ⟫ +
    (∑ i, ∑ j ∈ Iio i, ∫ x, KK.k ‖x i - x j‖ * S.ψ x ^ 2) + ∑ i, ∑ j ∈ Iio i, ∫ x, Ks.k ‖x i - x j‖ * S.ψ x ^ 2 := by
  have one : S.L.R (fun _ => 1) 1 := ⟨by fun_prop, by simp [S.n1]⟩
  --> one : S.L.R (fun x => 1) 1
  have v : S.L.R (fun x => ∑ i, Vf (x i)) (∑ i, ∫ x, Vf (x i) * S.ψ x ^ 2) := S.L.sum _ fun i _ => ⟨Vf_w.comp (A := fun x : Config 24 => x i) (by fun_prop), rfl⟩
  have A := (S.L.add (S.L.add (S.L.add (S.L.add (S.L.mul (eNuc - 24 * kap0 - 276 * vee) one) v) (S.L.mul (-1)
    (S.L.sum (range nMo ×ˢ range 4) fun k _ => S.L.mul (moc k.1) (S.Nv_one (gam (nF + moi k.1) k.2))))) (S.LK KK)) (S.LK Ks)).2
  have B : _ = ∫ x, (molecule 24 12 nuclei).potential x * S.ψ x ^ 2 := A.trans (by
    --> ⊢ ∫ (x : Config 24), (fun u => (eNuc - 24 * kap0 - 276 * vee) * 1 + ∑ i, Vf (u i) + -1 * ∑ a ∈ range nMo ×ˢ range 4, moc a.1 * ∑ i, (gam (nF + moi a.1) a.2).f (u i) + ∑ i, ∑ j < i, KK.k ‖u i - u j‖ + ∑ i, ∑ j < i, Ks.k ‖u i - u j‖) x * S.ψ x ^ 2 = ∫ (x : Fin 24 → Space), (molecule 24 12 nuclei).potential x * S.ψ x ^ 2
    congr 1; ext x; congr 1
    --> x : Config 24  ⊢ … = (molecule 24 12 nuclei).potential x
    have a : ∑ k ∈ range nMo ×ˢ range 4, moc k.1 * ∑ i, (gam (nF + moi k.1) k.2).f (x i) = ∑ i, Vh.f (x i) := by
      simp only [mul_sum]; rw [sum_comm]; sc i hi; /-> i : Fin 24;  hi : i ∈ univ  ⊢ ∑ x_1 ∈ range nMo ×ˢ range 4, moc x_1.1 * (gam (nF + moi x_1.1) x_1.2).f (x i) = Vh.f (x i) -/ simp [Vh, sy, R4.P_eq, sum_product, mul_sum]
    have b : ∑ i : Fin 24, ∑ j ∈ Iio i, vee = 276 * vee := by
      simp only [sum_const, ← sum_smul, show ∑ i : Fin 24, #(Iio i) = 276 by simp only [Fin.card_Iio]; decide]; /-> ⊢ 276 • vee = 276 * vee -/ simp
    have c : nuclearRepulsion nuclei = eNuc := nuclearRepulsion_nucleiOf (n := 6) (Z := nuZ) (X := nuX)
    simp only [a, molecule, c]; simp only [coulomb, nuclei_eq, sum_nucleiOf, Ks, Vf, nuR, sum_add_distrib, sum_sub_distrib, b]
    simp only [sum_const, card_univ, Fintype.card_fin, nsmul_eq_mul]; push_cast; ring)
  --> B : (((eNuc - 24 * kap0 - 276 * vee) * 1 + ∑ i, ∫ (x : Config 24), Vf (x i) * S.ψ x ^ 2) + -1 * ∑ a ∈ range nMo ×ˢ range 4, moc a.1 * ⟪S.Nv (gam (nF + moi a.1) a.2), S.Ψ⟫ + ∑ i, ∑ j < i, ∫ (x : Config 24), KK.k ‖x i - x j‖ * S.ψ x ^ 2) + ∑ i, ∑ j < i, ∫ (x : Config 24), Ks.k ‖x i - x j‖ * S.ψ x ^ 2 = ∫ (x : Fin 24 → Space), (molecule 24 12 nuclei).potential x * S.ψ x ^ 2
  rw [energy_eq (regular_molecule 24 12 nuclei).weight S.test.trial, ← B, St.E1, sum_add_distrib]; simp only [molecule, mul_one]; ring
theorem lower_of (G : Gs.Facts) (P : Pot.Facts) (F : Pr.Facts) (D : Sd.Facts) (O : OneBody) : eLow ≤ quantity := by
  refine (regular_molecule 24 12 nuclei).le_groundEnergy_iff_states.2 fun ψ h => ?_
  --> ψ : (Fin 24 → Space) → ℝ;  h : (molecule 24 12 nuclei).IsState ψ
  --> ⊢ eLow ≤ (molecule 24 12 nuclei).energy ψ
  obtain ⟨S, rfl⟩ : ∃ S : St, S.ψ = ψ := ⟨⟨ψ, Energy.test h, h.2.2.1, h.2.2.2⟩, rfl⟩
  --> ⊢ eLow ≤ (molecule 24 12 nuclei).energy S.ψ
  obtain ⟨B, zg, zt, zq, zr, ⟨zc, zh⟩, w, ⟨nz, -⟩, -⟩ := D
  --> B : (∀ a < lM, ∀ b < lM, hQ a b < 4 ∧ qps a b < qsz (hQ a b) ∧ qpa (hQ a b) (qps a b) = a ∧ qpb (hQ a b) (qps a b) = b) ∧ ∀ h < 4, ∀ i < qsz h, qpa h i < lM ∧ qpb h i < lM ∧ hQ (qpa h i) (qpb h i) = h ∧ qps (qpa h i) (qpb h i) = i
  --> zg : (∀ a < lM, ∀ b < lM, ∀ c < lM, ∀ d < lM, hQ a b = hQ c d ∨ ZG a b c d = 0) ∧ ∀ h < 4, psd (qsz h) fun i j => ZG (qpa h i) (qpb h i) (qpa h j) (qpb h j)
  --> zt : (∀ a < lM, ∀ b < lM, ∀ c < lM, ∀ d < lM, hQ a b = hQ c d ∨ ZT a b c d = 0) ∧ ∀ h < 4, psd (qsz h) fun i j => ZT (qpa h i) (qpb h i) (qpa h j) (qpb h j)
  --> zq : (∀ a < lM, ∀ b < lM, ∀ c < lM, ∀ d < lM, hQ a b = hQ c d ∨ ZQ a b c d = 0) ∧ ∀ h < 4, psd (qsz h) fun i j => ZQ (qpa h i) (qpb h i) (qpa h j) (qpb h j)
  --> zr : (∀ a < lM, ∀ b < lM, ∀ c < lM, ∀ d < lM, hQ a b = hQ c d ∨ ZR a b c d = 0) ∧ ∀ h < 4, psd (qsz h) fun i j => ZR (qpa h i) (qpb h i) (qpa h j) (qpb h j)
  --> zc : psd lM fun i j => dZC i j;  zh : psd lM fun i j => dZH i j
  --> w : ∀ i < 12, (∀ j < 12, 0 < wtp i j ∧ 0 < wtq i j) ∧ ∑ j ∈ range 12, (wtp i j + wtq i j) ≤ 1
  --> nz : nZ ≤ nMo
  have on := ph_on G F
  --> on : ON lM ph
  have m12 := F.1.2
  --> m12 : 12 ≤ lM
  have A1 := (pair_main G F S).resolve_right (not_not.2 P)
  --> A1 : (S4 lM fun a b c d => WW a b c d * S.Γ ph a b c d) + 4 * ∑ i ∈ range 12, ∑ j ∈ range 12, ((g2 S.Ψ) (∑ x ∈ fam, (tp (oA x)) (yF x i j))) ((tp (ph i)) (ph j)) ≤ 2 * ∑ i, ∑ j < i, ∫ (x : Config 24), Ks.k ‖x i - x j‖ * S.ψ x ^ 2
  have A2 := S.tail Vf_w lM eta ph fam oA GF O GF_comm (m := 12) (p := wtp) (q := wtq) (fun a ha b hb => on a (by omega) b (by omega)) w yF
  --> A2 : 0 ≤ S.E1 Vf + 2 * ∑ a ∈ range lM, ((g1 S.Ψ) (eta a)) (ph a) + 2 * ∑ i ∈ range 12, ∑ j ∈ range 12, ((g2 S.Ψ) (∑ a ∈ fam, (tp (oA a)) (yF a i j))) ((tp (ph i)) (ph j)) - 2 * ∑ i ∈ range 12, ((g1 S.Ψ) (∑ j ∈ range 12, ∑ a ∈ fam, (2 * (So (yF a i j)) (ph j) - (So (yF a j i)) (ph j)) • oA a)) (ph i) + tcost S.Ψ 12 ph wtp wtq fun i j k l => ∑ a ∈ fam, ∑ b ∈ fam, (So (yF a i j)) (yF b k l) * GF a b
  have A3 := S.onsager (range nMo ×ˢ range 4) (fun a b => mok a.1 b.1 (xr a.2 b.2)) (fun a => gam (nF + moi a.1) a.2)
    (S.L.add (S.L.mul 2 (S.LK KK)) (show S.L.R (fun _ => 24 * ∑ s ∈ range nK, Kco s) (24 * ∑ s ∈ range nK, Kco s) from ⟨by fun_prop, by rw [integral_const_mul, S.n1, mul_one]⟩))
    (modes P) lM ph (fun k => moc k.1 * chi 0 k.2) (fun k a b => Za k.1 a b * chi (hQ a b) k.2) fun k a b => by
      --> k : ℕ × ℕ;  a b : ℕ  ⊢ Za k.1 b a * chi (hQ b a) k.2 = -(Za k.1 a b * chi (hQ a b) k.2)
      simp only [Za, hQ, xr_comm (lir a)]; /-> ⊢ (if k.1 < nZ then dza k.1 b a - dza k.1 a b else 0) * chi (xr (lir b) (lir a)) k.2 = -((if k.1 < nZ then dza k.1 a b - dza k.1 b a else 0) * chi (xr (lir b) (lir a)) k.2) -/ split <;> ring
  have A4 : _ ≤ S.Ev ph lM cSos HS _ := sos S on (Blk.ps B ZG zg) (Blk.ps B ZT zt) (Blk.ps B ZQ zq) zc zh ZL dsh
  --> A4 : (S4 lM fun a b c d => ZL a b c d * ⟪Ex S.Ψ (ph a) (ph b), Ex S.Ψ (ph c) (ph d)⟫) ≤ S.Ev ph lM cSos HS fun a b c d => ZG c a b d + ZL c a b d - ZT c a b d - 2 * ZT d a b c + ZQ a b c d + dl b d * (dZH a c - dZC a c)
  have A5 := condD S (φ := ph) (Blk.ps B ZR zr)
  --> A5 : 0 ≤ S4 lM fun a b c d => ZR a b c d * S.Γ ph a b c d
  have cut {V} [AddCommGroup V] [Module ℝ V] (a b) (f : ℕ → V) : ∑ k ∈ range nMo, Za k a b • f k = ∑ k ∈ range nZ, Za k a b • f k := by
    rw [← sum_lt nz]; sc k hk; unfold Za; /-> k : ℕ;  hk : k < nMo  ⊢ (if k < nZ then dza k a b - dza k b a else 0) • f k = if k < nZ then (if k < nZ then dza k a b - dza k b a else 0) • f k else 0 -/ split <;> simp
  have cut' (a b) (f : ℕ → ℝ) : ∑ k ∈ range nMo, Za k a b * f k = ∑ k ∈ range nZ, Za k a b * f k := cut a b f
  have e1 (a b c d) : ∑ k ∈ range nMo ×ˢ range 4, ∑ l ∈ range nMo ×ˢ range 4, Za k.1 a b * chi (hQ a b) k.2 * (Za l.1 c d * chi (hQ c d) l.2) * mok k.1 l.1 (xr k.2 l.2) = 2 * ZL a b c d := by
    rw [fold2 nMo (h := hQ a b) (k := hQ c d) (x4 a b) (x4 c d) (Za · a b) (Za · c d), ZL]; by_cases e : hQ a b = hQ c d
    --> e : hQ a b = hQ c d
    --> ⊢ (∑ a_1 ∈ range nMo, ∑ b_1 ∈ range nMo, Za a_1 a b * Za b_1 c d * if hQ a b = hQ c d then 4 * ∑ g ∈ range 4, chi (hQ c d) g * mok a_1 b_1 g else 0) = 2 * if hQ a b = hQ c d then (∑ k ∈ range nZ, Za k a b * Zk k c d) / 2 else 0
    · simp only [if_pos e, mul_assoc, ← mul_sum (range nMo), cut', Zk]; /-> ⊢ ∑ k ∈ range nZ, Za k a b * ∑ k_1 ∈ range nZ, Za k_1 c d * (4 * ∑ g ∈ range 4, chi (hQ c d) g * mok k k_1 g) = 2 * ((∑ k ∈ range nZ, Za k a b * ∑ l ∈ range nZ, Za l c d * (4 * ∑ g ∈ range 4, chi (hQ c d) g * mok k l g)) / 2) -/ ring
    --> e : ¬hQ a b = hQ c d
    --> ⊢ (∑ a_1 ∈ range nMo, ∑ b_1 ∈ range nMo, Za a_1 a b * Za b_1 c d * if hQ a b = hQ c d then 4 * ∑ g ∈ range 4, chi (hQ c d) g * mok a_1 b_1 g else 0) = 2 * if hQ a b = hQ c d then (∑ k ∈ range nZ, Za k a b * Zk k c d) / 2 else 0
    · simp [e]
  have e2 (b) : ∑ k ∈ range nMo ×ˢ range 4, ∑ a ∈ range lM, (Za k.1 a b * chi (hQ a b) k.2) • ml (gam (nF + moi k.1) k.2) (ph a) = R4.P (lir b) (sv b) := by
    rw [sv, sum_comm, sum_comm (s := range nZ), map_sum]; sc a ha; rw [← cut, sum_product, map_sum]; sc k hk; rw [R4.P_eq]; sc g hg
    --> a : ℕ;  ha : a < lM;  k : ℕ;  hk : k < nMo;  g : ℕ;  hg : g < 4
    --> ⊢ (Za (k, g).1 a b * chi (hQ a b) (k, g).2) • (ml (gam (nF + moi (k, g).1) (k, g).2)) (ph a) = chi (lir b) g • (R4.ρ g) (Za k a b • (ml (gm (nF + moi k))) (ph a))
    simp [rho_ml, ph_cov G a g hg, hQ, g4.chi' hg (i4 a) (i4 b)]; /-> ⊢ (Za k a b * (chi (lir a) g * chi (lir b) g)) • (ml (gam (nF + moi k) g)) (ph a) = chi (lir b) g • Za k a b • chi (lir a) g • (ml ((R4.ρ g) (gm (nF + moi k)))) (ph a) -/ module
  have e3 := (fold2 nMo four_pos four_pos moc moc).trans (c := cHar) (by simp only [if_true]; /-> ⊢ ∑ x ∈ range nMo, ∑ x_1 ∈ range nMo, moc x * moc x_1 * (4 * ∑ g ∈ range 4, chi 0 g * mok x x_1 g) = cHar -/ rfl)
  --> e3 : ∑ a ∈ range nMo ×ˢ range 4, ∑ b ∈ range nMo ×ˢ range 4, moc a.1 * chi 0 a.2 * (moc b.1 * chi 0 b.2) * mok a.1 b.1 (xr a.2 b.2) = cHar
  simp only [e1, e2, e3] at A3; simp only [zero_chi, mul_one, mul_assoc (2:ℝ), ← mul_sum _ _ (2:ℝ)] at A3
  --> A3 : 2 * ∑ x ∈ range nMo ×ˢ range 4, moc x.1 * ⟪S.Nv (gam (nF + moi x.1) x.2), S.Ψ⟫ + 2 * ∑ x ∈ range lM, ((g1 S.Ψ) ((R4.P (lir x)) (sv x))) (ph x) - cHar - 2 * ∑ i ∈ range lM, ∑ i_1 ∈ range lM, ∑ i_2 ∈ range lM, ∑ i_3 ∈ range lM, ZL i i_1 i_2 i_3 * ⟪Ex S.Ψ (ph i) (ph i_1), Ex S.Ψ (ph i_2) (ph i_3)⟫ ≤ (2 * ∑ i, ∑ j < i, ∫ (x : Config 24), KK.k ‖x i - x j‖ * S.ψ x ^ 2) + 24 * ∑ s ∈ range nK, Kco s
  simp only [fock_eq G F] at A2
  --> A2 : 0 ≤ … - 2 * ∑ x ∈ range 12, ((g1 S.Ψ) ((R4.P (lir x)) (∑ r ∈ range nF, Fkr x r • oo r))) (ph x) + …
  have sw (M) (Z : ℕ → ℕ → ℕ → ℕ → ℝ) : (S4 M fun a b c d => (Z a b c d + Z b a d c) * S.Γ ph a b c d) = 2 * S4 M fun a b c d => Z a b c d * S.Γ ph a b c d := by
    simp only [add_mul, S4_add, two_mul]; congr 1; rw [s12, s34]; apply S4_congr; intros; /-> a✝³ : a✝⁴ < M;  a✝² : b✝ < M;  a✝¹ : c✝ < M;  a✝ : d✝ < M  ⊢ Z a✝⁴ b✝ c✝ d✝ * S.Γ ph b✝ a✝⁴ d✝ c✝ = Z a✝⁴ b✝ c✝ d✝ * S.Γ ph a✝⁴ b✝ c✝ d✝ -/ rw [St.Γ, g2_swap, St.Γ]
  have e4 (R : ℕ → ℕ → ℕ → ℕ → ℝ) (h : ∀ i j k l, R i j k l + R j i l k = 2 * RS i j k l) : tcost S.Ψ 12 ph wtp wtq R =
      (S4 lM fun a b c d => (if a < 12 ∧ b < 12 ∧ c < 12 ∧ d < 12 then RS a b c d else 0) * S.Γ ph a b c d) + (2 * ∑ j ∈ range 12, hpen j - ∑ j ∈ range 12, hpen j * S.γ ph j j) := by
    simp only [tcost, sum_add_distrib, h]; congr 1
    --> ⊢ ∑ x ∈ range 12, ∑ x_1 ∈ range 12, ∑ k ∈ range 12, ∑ l ∈ range 12, ((g2 S.Ψ) ((tp (ph x)) (ph x_1))) ((tp (ph k)) (ph l)) * R x x_1 k l = S4 lM …
    · have := sw 12 R; simp only [h, mul_assoc, S4_mul] at this
      --> this : (2 * S4 12 fun a b c d => RS a b c d * S.Γ ph a b c d) = 2 * S4 12 fun a b c d => R a b c d * S.Γ ph a b c d
      simp only [S4, ite_and, ite_mul, zero_mul, sum_ite_irrel, sum_const_zero, sum_lt m12]
      --> ⊢ … = ∑ i ∈ range 12, ∑ i_1 ∈ range 12, ∑ i_2 ∈ range 12, ∑ i_3 ∈ range 12, RS i i_1 i_2 i_3 * S.Γ ph i i_1 i_2 i_3
      refine Eq.trans ?_ (mul_left_cancel₀ two_ne_zero this).symm; simp only [S4, St.Γ]; /-> ⊢ … = ∑ a ∈ range 12, ∑ b ∈ range 12, ∑ c ∈ range 12, ∑ d ∈ range 12, R a b c d * ((g2 S.Ψ) ((tp (ph a)) (ph b))) ((tp (ph c)) (ph d)) -/ scr
    --> ⊢ ∑ x ∈ range 12, ∑ x_1 ∈ range 12, (2 - ((g1 S.Ψ) (ph x_1)) (ph x_1)) * ((1 / wtp x x_1 + 1 / wtq x x_1) * (2 * RS x x_1 x x_1) + -1 / wtq x x_1 * (2 * RS x x_1 x_1 x)) = 2 * ∑ j ∈ range 12, hpen j - ∑ j ∈ range 12, hpen j * S.γ ph j j
    · rw [sum_comm]; simp only [St.γ, hpen, mul_sum, sum_mul, ← sum_sub_distrib]; /-> ⊢ ∑ y ∈ range 12, ∑ x ∈ range 12, (2 - ((g1 S.Ψ) (ph y)) (ph y)) * ((1 / wtp x y + 1 / wtq x y) * (2 * RS x y x y) + -1 / wtq x y * (2 * RS x y y x)) = ∑ x ∈ range 12, ∑ x_1 ∈ range 12, (2 * ((1 / wtp x_1 x + 1 / wtq x_1 x) * (2 * RS x_1 x x_1 x) - 1 / wtq x_1 x * (2 * RS x_1 x x x_1)) - ((1 / wtp x_1 x + 1 / wtq x_1 x) * (2 * RS x_1 x x_1 x) - 1 / wtq x_1 x * (2 * RS x_1 x x x_1)) * ((g1 S.Ψ) (ph x)) (ph x)) -/ scr
  rw [e4 _ (ridge_eq G F)] at A2
  --> A2 : 0 ≤ … + ((S4 lM fun a b c d => (if a < 12 ∧ b < 12 ∧ c < 12 ∧ d < 12 then RS a b c d else 0) * S.Γ ph a b c d) + (2 * ∑ j ∈ range 12, hpen j - ∑ j ∈ range 12, hpen j * S.γ ph j j))
  have e5 : 2 * ∑ a ∈ range lM, g1 S.Ψ (eta a) (ph a) = ∑ b ∈ range lM, g1 S.Ψ (R4.P (lir b) (sv b)) (ph b) + 2 * ∑ i ∈ range 12, g1 S.Ψ (R4.P (lir i) (∑ r ∈ range nF, Fkr i r • oo r)) (ph i) -
      ∑ a ∈ range lM, ∑ b ∈ range lM, HS a b * S.γ ph a b + ∑ j ∈ range 12, hpen j * S.γ ph j j := by
    simp only [← sum_lt m12, mul_sum, ← sum_add_distrib, ← sum_sub_distrib]; sc a ha
    --> a : ℕ;  ha : a < lM
    --> ⊢ 2 * ((g1 S.Ψ) (eta a)) (ph a) = (((g1 S.Ψ) ((R4.P (lir a)) (sv a))) (ph a) + 2 * if a < 12 then ((g1 S.Ψ) ((R4.P (lir a)) (∑ r ∈ range nF, Fkr a r • oo r))) (ph a) else 0) - ∑ b ∈ range lM, HS a b * S.γ ph a b + if a < 12 then hpen a * S.γ ph a a else 0
    rw [eta]; simp only [map_sub (g1 _), map_add (g1 _), map_smul (g1 _), LinearMap.sub_apply, LinearMap.add_apply, LinearMap.smul_apply, bsuml, HH, sub_mul, sum_sub_distrib, mul_assoc, sum_dl ha, smul_eq_mul, St.γ, g1_comm _ (ph _) (ph a)]
    --> ⊢ 2 * (1 / 2 * … + ((g1 S.Ψ) (if a < 12 then (R4.P (lir a)) (∑ r ∈ range nF, Fkr a r • oo r) else 0)) (ph a) - 1 / 2 * (∑ x ∈ range lM, HS a x * ((g1 S.Ψ) (ph a)) (ph x) - (if a < 12 then hpen a else 0) * ((g1 S.Ψ) (ph a)) (ph a))) = (((g1 S.Ψ) ((R4.P (lir a)) (sv a))) (ph a) + …) - ∑ b ∈ range lM, HS a b * ((g1 S.Ψ) (ph a)) (ph b) + if a < 12 then hpen a * ((g1 S.Ψ) (ph a)) (ph a) else 0
    split; ring; simp only [map_zero, LinearMap.zero_apply]; /-> h✝ : ¬a < 12  ⊢ 2 * (… + 0 - 1 / 2 * (… - 0 * ((g1 S.Ψ) (ph a)) (ph a))) = … + 2 * 0 - … + 0 -/ ring
  simp only [ZR] at A5; rw [sw] at A5; simp only [ZR0, sub_mul (_ / (2:ℝ) - _), sub_mul (_ / (2:ℝ)), S4_sub, div_mul_eq_mul_div _ (2:ℝ)] at A5
  --> A5 : 0 ≤ 2 * (((S4 lM fun a b c d => (W1 a b c d + eps b a * W1 b a c d) * S.Γ ph a b c d / 2) - S4 lM fun a b c d => (if a < 12 ∧ b < 12 ∧ c < 12 ∧ d < 12 then RS a b c d else 0) * S.Γ ph a b c d) - S4 lM fun a b c d => (ZG c a b d + ZL c a b d - ZT c a b d - 2 * ZT d a b c + ZQ a b c d + dl b d * (dZH a c - dZC a c)) * S.Γ ph a b c d)
  rw [energy_split, eLow]; simp only [St.Ev, S4, WW, ← sum_div] at A1 A2 A4 A5; linarith
end X
end
end

-- Module Green
section
noncomputable section
namespace X
open QM Real

theorem weak_inv (k : Fin 3) : WeakDeriv (unit k) (fun x : Space => 1 / ‖x‖) fun x => -(1 / ‖x‖ ^ 2 * (x k / ‖x‖)) := by
  have hs : Slow fun x : Space => x k / ‖x‖ := .of_bounded (by fun_prop) 1 fun x => by
    --> x : Space  ⊢ |x.ofLp k / ‖x‖| ≤ 1
    rw [abs_div, abs_norm]
    --> ⊢ |x.ofLp k| / ‖x‖ ≤ 1
    exact div_le_one_of_le₀ (PiLp.norm_apply_le x k) (norm_nonneg _)
  have w : Weight fun x : Space => 1 / ‖x‖ ^ 2 := by fun_prop
  refine .of_lines (by fun_prop) (w.mul_slow hs).neg ?_
  --> ⊢ ∀ᵐ (x : Space), (Continuous fun t => 1 / ‖x + t • unit k‖) ∧ {t | ¬HasDerivAt (fun t => 1 / ‖x + t • unit k‖) (-(1 / ‖x + t • unit k‖ ^ 2 * ((x + t • unit k).ofLp k / ‖x + t • unit k‖))) t}.Countable
  filter_upwards [ae_line_misses (.id ℝ Space) Function.surjective_id 0 (unit k)] with y hx
  --> y : Space;  hx : ∀ (t : ℝ), (ContinuousLinearMap.id ℝ Space) (y + t • unit k) ≠ 0
  --> ⊢ (Continuous fun t => 1 / ‖y + t • unit k‖) ∧ {t | ¬HasDerivAt (fun t => 1 / ‖y + t • unit k‖) (-(1 / ‖y + t • unit k‖ ^ 2 * ((y + t • unit k).ofLp k / ‖y + t • unit k‖))) t}.Countable
  have hr (t : ℝ) : 0 < ‖y + t • unit k‖ := norm_pos_iff.2 (hx t)
  have hk (t : ℝ) : (y + t • unit k) k = y k + t := by simp [unit]
  have D (t : ℝ) : HasDerivAt (fun t : ℝ => 1 / ‖y + t • unit k‖) (-(1 / ‖y + t • unit k‖ ^ 2 * ((y + t • unit k) k / ‖y + t • unit k‖))) t := by
    have hl := (hasDerivAt_id' t).const_add (y k)
    --> hl : HasDerivAt (fun x => y.ofLp k + x) 1 t
    have hn := ((hl.fun_pow 2).add_const (‖y‖ ^ 2 - y k ^ 2)).sqrt
      (Hardy.norm_line y k t ▸ (pow_pos (hr t) 2).ne')
    --> hn : HasDerivAt (fun y_1 => √((y.ofLp k + y_1) ^ 2 + (‖y‖ ^ 2 - y.ofLp k ^ 2))) (↑2 * (y.ofLp k + t) ^ (2 - 1) * 1 / (2 * √((y.ofLp k + t) ^ 2 + (‖y‖ ^ 2 - y.ofLp k ^ 2)))) t
    simp only [← Hardy.norm_line, Real.sqrt_sq (norm_nonneg _)] at hn
    --> hn : HasDerivAt (fun y_1 => ‖y + y_1 • unit k‖) (↑2 * (y.ofLp k + t) ^ (2 - 1) * 1 / (2 * ‖y + t • unit k‖)) t
    refine ((hasDerivAt_const t (1:ℝ)).fun_div hn (hr t).ne').congr_deriv ?_
    --> ⊢ (0 * ‖y + t • unit k‖ - 1 * (↑2 * (y.ofLp k + t) ^ (2 - 1) * 1 / (2 * ‖y + t • unit k‖))) / ‖y + t • unit k‖ ^ 2 = -…
    rw [hk]; simp; /-> ⊢ -(2 * (y.ofLp k + t) / (2 * ‖y + t • unit k‖)) / ‖y + t • unit k‖ ^ 2 = -((‖y + t • unit k‖ ^ 2)⁻¹ * ((y.ofLp k + t) / ‖y + t • unit k‖)) -/ field_simp
  exact ⟨continuous_iff_continuousAt.2 fun t => (D t).continuousAt, Set.countable_empty.mono fun t ht => ht (D t)⟩

theorem radial_int {w : Space → ℝ} (hw : Test w) :
    ∫ x : Space, ∑ k, 1 / ‖x‖ ^ 2 * (x k / ‖x‖) * pd (unit k) w x = -(4 * π) * w 0 := by
  have hf : Integrable fun x : Space => ∑ k, 1 / ‖x‖ ^ 2 * (x k / ‖x‖) * pd (unit k) w x :=
    integrable_finsetSum _ fun k _ => by
      --> k : Fin 3;  x✝ : k ∈ Finset.univ
      --> ⊢ Integrable (fun x => 1 / ‖x‖ ^ 2 * (x.ofLp k / ‖x‖) * pd (unit k) w x) volume
      have (V : Space → ℝ) (hV : Weight V) : Integrable fun x => V x * pd (unit k) w x := by fun_prop
      simpa only [neg_neg] using this _ (weak_inv k).weight'.neg
  rw [Sphere.integral_eq hf.1, integral_prod_symm]
  swap
  --> ⊢ Integrable (fun p => p.1 ^ 2 * ∑ k, 1 / ‖p.1 • p.2‖ ^ 2 * ((p.1 • p.2).ofLp k / ‖p.1 • p.2‖) * pd (unit k) w (p.1 • p.2)) ((volume.restrict (Set.Ioi 0)).prod solidAngle)
  · rw [Sphere.volume_eq] at hf
    --> hf : Integrable … (Measure.map (fun p => p.1 • p.2) (Sphere.polar.withDensity fun p => ENNReal.ofReal (p.1 ^ 2)))
    simpa [sq_nonneg] using (integrable_withDensity_iff_integrable_smul' (by fun_prop) (by simp)).1
      (hf.comp_measurable (by fun_prop))
  --> ⊢ ∫ (y : Space), ∫ (x : ℝ) in Set.Ioi 0, (x, y).1 ^ 2 * ∑ k, 1 / ‖(x, y).1 • (x, y).2‖ ^ 2 * (((x, y).1 • (x, y).2).ofLp k / ‖(x, y).1 • (x, y).2‖) * pd (unit k) w ((x, y).1 • (x, y).2) ∂solidAngle = -(4 * π) * w 0
  rw [solidAngle_congr (g := fun _ => -w 0), integral_solidAngle continuous_const]
  --> ⊢ ∫ (θ : ℝ) in 0..π, ∫ (φ : ℝ) in -π..π, sin θ * -w 0 = -(4 * π) * w 0
  · simp; /-> ⊢ (1 + 1) * ((π + π) * w 0) = 4 * π * w 0 -/ ring
  --> ⊢ ∀ (ω : Space), ‖ω‖ = 1 → ∫ (x : ℝ) in Set.Ioi 0, (x, ω).1 ^ 2 * ∑ k, 1 / ‖(x, ω).1 • (x, ω).2‖ ^ 2 * (((x, ω).1 • (x, ω).2).ofLp k / ‖(x, ω).1 • (x, ω).2‖) * pd (unit k) w ((x, ω).1 • (x, ω).2) = -w 0
  intro ω hω
  --> ω : Space;  hω : ‖ω‖ = 1
  have c : HasCompactSupport fun r : ℝ => w (r • ω) :=
    hw.compact.comp_isClosedEmbedding (isClosedEmbedding_smul_left (by rintro rfl; /-> hω : ‖0‖ = 1  ⊢ False -/ simp at hω))
  have s : ContDiff ℝ 1 w := hw.smooth.of_le (by simp)
  have := c.integral_Ioi_deriv_eq (by fun_prop) 0
  --> this : ∫ (x : ℝ) in Set.Ioi 0, deriv (fun r => w (r • ω)) x = -w (0 • ω)
  rw [zero_smul] at this; rw [← this]
  --> this : ∫ (x : ℝ) in Set.Ioi 0, deriv (fun r => w (r • ω)) x = -w 0
  --> ⊢ … = ∫ (x : ℝ) in Set.Ioi 0, deriv (fun r => w (r • ω)) x
  refine setIntegral_congr_fun measurableSet_Ioi fun r (hr : 0 < r) => ?_
  --> r : ℝ;  hr : 0 < r
  --> ⊢ (r, ω).1 ^ 2 * ∑ k, 1 / ‖(r, ω).1 • (r, ω).2‖ ^ 2 * (((r, ω).1 • (r, ω).2).ofLp k / ‖(r, ω).1 • (r, ω).2‖) * pd (unit k) w ((r, ω).1 • (r, ω).2) = deriv (fun r => w (r • ω)) r
  have d : HasDerivAt (fun r : ℝ => w (r • ω)) (pd ((1:ℝ) • ω) w (r • ω)) r :=
    (s.differentiable one_ne_zero _).hasFDerivAt.comp_hasDerivAt r ((hasDerivAt_id' r).smul_const ω)
  rw [d.deriv, Sphere.pd_eq_sum]; dsimp only; rw [Finset.mul_sum]
  --> ⊢ ∑ i, r ^ 2 * (1 / ‖r • ω‖ ^ 2 * ((r • ω).ofLp i / ‖r • ω‖) * pd (unit i) w (r • ω)) = ∑ k, (1 • ω).ofLp k * pd (unit k) w (r • ω)
  refine Finset.sum_congr rfl fun k _ => ?_
  --> k : Fin 3;  x✝ : k ∈ Finset.univ
  --> ⊢ r ^ 2 * (1 / ‖r • ω‖ ^ 2 * ((r • ω).ofLp k / ‖r • ω‖) * pd (unit k) w (r • ω)) = …
  simp [norm_smul, hω, abs_of_pos hr]; /-> ⊢ r ^ 2 * ((r ^ 2)⁻¹ * (r * ω.ofLp k / r) * pd (unit k) w (r • ω)) = ω.ofLp k * pd (unit k) w (r • ω) -/ field_simp

theorem fund0 {w : Space → ℝ} (hw : Test w) : ∫ x, 1 / ‖x‖ * lap w x = -(4 * π) * w 0 := …  -- left out, as it's proved elsewhere

theorem fund {w : Space → ℝ} (hw : Test w) (x : Space) : ∫ y, lap w y / ‖x - y‖ = -(4 * π) * w x := by
  have p (v) (f : Space → ℝ) : pd v (fun y => f (y + x)) = fun y => pd v f (y + x) := by
    ext y; simp only [pd, fderiv_comp_add_right]
  have := fund0 (w := fun y => w (y + x)) ⟨hw.smooth.comp (by fun_prop), hw.compact.comp_homeomorph (.addRight x)⟩
  rw [zero_add] at this; rw [← this, ← integral_add_right_eq_self _ x]
  congr 1; ext y; simp [lap, p]; ring

theorem green_ineq {r w : Space → ℝ} (hr : Trial r) (hw : Trial w) :
    0 ≤ (∫ x, gradSq w x) / 2 + 2 * (∫ x, r x * w x) + (∫ x, ∫ y, r x * r y / ‖x - y‖) / (2 * π) := by
  obtain ⟨F, hF⟩ := hw.exists_approximates
  --> F : ℕ → Space → ℝ;  hF : Approximates F w
  refine ge_of_tendsto' (((hF.gradSq.integral.div_const 2).add ((hF.value.integral_mul (V := r) (by fun_prop)).const_mul 2)).add_const _) fun n => ?_
  --> n : ℕ  ⊢ 0 ≤ ((∫ (x : Space), gradSq (F n) x) / 2 + 2 * ∫ (x : Space), r x * F n x) + …
  have hw := hF.test n; generalize F n = w at hw
  --> hw✝ : Trial w✝;  hF : Approximates F w✝;  hw : Test w
  --> ⊢ 0 ≤ ((∫ (x : Space), gradSq w x) / 2 + 2 * ∫ (x : Space), r x * w x) + …
  have hl : Test (lap w) := by unfold lap; /-> ⊢ Test fun x => ∑ k, pd (unit k) (pd (unit k) w) x -/ fun_prop
  have h := coulomb_tangent_le hr.rapid (g := fun y => 1 / 2 * lap w y) (by fun_prop)
  --> h : (2 * ∫ (x : Space) (y : Space), r x * (1 / 2 * lap w y) / ‖x - y‖) - ∫ (x : Space) (y : Space), 1 / 2 * lap w x * (1 / 2 * lap w y) / ‖x - y‖ ≤ ∫ (x : Space) (y : Space), r x * r y / ‖x - y‖
  have e (c : ℝ) (x) : ∫ y, c * (1 / 2 * lap w y) / ‖x - y‖ = -(2 * π) * (c * w x) := by
    simp only [mul_div_assoc, integral_const_mul, fund hw]; /-> ⊢ c * (1 / 2 * (-(4 * π) * w x)) = -(2 * π) * (c * w x) -/ ring
  have b : ∫ x, lap w x * w x = -∫ x, gradSq w x := by
    simp only [lap, gradSq, Finset.sum_mul, sq]
    --> ⊢ ∫ (x : Space), ∑ i, pd (unit i) (pd (unit i) w) x * w x = -∫ (x : Space), ∑ x_1, pd (unit x_1) w x * pd (unit x_1) w x
    rw [integral_finsetSum _ fun k _ => by fun_prop, integral_finsetSum _ fun k _ => by fun_prop, ← Finset.sum_neg_distrib]
    --> ⊢ ∑ i, ∫ (a : Space), pd (unit i) (pd (unit i) w) a * w a = ∑ x, -∫ (a : Space), pd (unit x) w a * pd (unit x) w a
    refine Finset.sum_congr rfl fun k _ => ?_
    --> k : Fin 3;  x✝ : k ∈ Finset.univ
    --> ⊢ ∫ (a : Space), pd (unit k) (pd (unit k) w) a * w a = -∫ (a : Space), pd (unit k) w a * pd (unit k) w a
    rw [by_parts (f := pd (unit k) w) (by fun_prop) hw.trial, neg_neg]
  simp only [e, integral_const_mul] at h
  --> h : 2 * (-(2 * π) * ∫ (a : Space), r a * w a) - -(2 * π) * ∫ (a : Space), 1 / 2 * lap w a * w a ≤ …
  simp only [mul_assoc (1 / 2 : ℝ), integral_const_mul, b] at h
  --> h : … - -(2 * π) * (1 / 2 * -∫ (x : Space), gradSq w x) ≤ …
  rw [← neg_le_iff_add_nonneg', le_div_iff₀ (by positivity)]; /-> ⊢ -… * (2 * π) ≤ ∫ (x : Space) (y : Space), r x * r y / ‖x - y‖ -/ linarith
end X
end
end

-- Module Ob
def Ob.Facts : Prop :=
  (((Numerics.«nRt») ≤ (Numerics.«nF»)) ∧ (∀ «m» : ℕ, «m» < (Numerics.«nO») → (((Numerics.«vco» «m») = (0 : ℝ)) ∨ (∀ «g» : ℕ, «g» < (4 : ℕ) → (((Numerics.«vix» «m» «g») < (Numerics.«nV»)) ∧ ((Numerics.«eqg» ((Numerics.«nF») + «m») «g» (Numerics.«vlm» (Numerics.«vix» «m» «g»)) (Numerics.«vlg» (Numerics.«vix» «m» «g»))) = (1 : ℕ))))))) ∧
  (∀ «h» : ℕ, «h» < (4 : ℕ) → (Numerics.psd (Numerics.«nA» + (Numerics.«lM»)) fun «i» «j» : ℕ => (Numerics.«Qm» «h» «i» «j»))) ∧
  True
section
noncomputable section
namespace X
open Finset Numerics QM
theorem Vt_cov : Vt ∈ R4.Cov 0 := sum_mem fun _ _ => Submodule.smul_mem _ _ (R4.cov four_pos _)
theorem rho_Vt {g} (hg : g < 4) (u) : R4.ρ g (ml Vt u) = ml Vt (R4.ρ g u) := by simp [rho_ml, Vt_cov g hg]
theorem rho_Vm {g} (hg : g < 4) (u) : Vm (R4.ρ g u) = R4.ρ g (Vm u) := by simp [Vm_eq, rho_Vt hg]
theorem Vm_comm (u w) : So (Vm u) w = So (Vm w) u := by simp [Vm_eq, So_comm u w, So_ml Vt u w]
theorem Hb_inv : R4.Inv Hb := fun g hg u w => by simp only [Hb_eq, rho_Vm hg, Tk_inv g hg _ _, So_inv g hg _ _]
def Du : BF (TS × TS) := mkB (fun x y => tau * cc1 * Tk x.1 y.1 + (2 * cc1 - 1) * So (Vm x.1) y.1 + cc1 * (So x.2 y.1 + So x.1 y.2) - cc2 * Kc.B (Vm x.1 + x.2) (Vm y.1 + y.2))
  (fun x y => by rw [Tk_comm, Vm_comm, Kc.comm, So_comm x.2, So_comm x.1]; ring) (by intros; simp; ring) (by intros; simp; /-> c✝ : ℝ;  u✝ w✝ : TS × TS  ⊢ (long) -/ ring)
theorem Du_eq (x y) : Du x y = tau * cc1 * Tk x.1 y.1 + (2 * cc1 - 1) * So (Vm x.1) y.1 + cc1 * (So x.2 y.1 + So x.1 y.2) - cc2 * Kc.B (Vm x.1 + x.2) (Vm y.1 + y.2) := rfl
attribute [irreducible] Du
theorem Du_comm (x y) : Du x y = Du y x := by rw [Du_eq, Du_eq, Tk_comm, Vm_comm, Kc.comm, So_comm x.2, So_comm x.1]; /-> ⊢ tau * cc1 * (Tk y.1) x.1 + (2 * cc1 - 1) * (So (Vm y.1)) x.1 + cc1 * ((So y.1) x.2 + (So y.2) x.1) - cc2 * (Kc.B (Vm y.1 + y.2)) (Vm x.1 + x.2) = tau * cc1 * (Tk y.1) x.1 + (2 * cc1 - 1) * (So (Vm y.1)) x.1 + cc1 * ((So y.2) x.1 + (So y.1) x.2) - cc2 * (Kc.B (Vm y.1 + y.2)) (Vm x.1 + x.2) -/ ring
def RP : Rp 4 (TS × TS) := ⟨g4, fun g => (R4.ρ g).prodMap (R4.ρ g), fun g hg e he x => by simp [R4.mul g hg e he], by simp [R4.one]⟩
theorem RP_eq (g x) : RP.ρ g x = (R4.ρ g x.1, R4.ρ g x.2) := rfl
theorem RP_P (h x) : RP.P h x = (R4.P h x.1, R4.P h x.2) := by
  apply Prod.ext <;> simp [Rp.P_eq, RP_eq, Prod.fst_sum, Prod.snd_sum]
theorem Du_inv : RP.Inv Du := fun g hg x y => by
  --> ⊢ (Du ((RP.ρ g) x)) ((RP.ρ g) y) = (Du x) y
  simp only [Du_eq, RP_eq, rho_Vm hg, ← map_add (R4.ρ g), Tk_inv g hg _ _, So_inv g hg _ _, Kc.inv g hg _ _]
theorem Du_le (th : 0 < thet) (x : TS × TS) (w : TS) : Du x x + Hb w w - thet * Tk w w ≤ Hb (w + x.1) (w + x.1) + 2 * So x.2 (w + x.1) := by
  have A (r w : TS) : 0 ≤ Tk w w + 2 * So r w + Kc.B r r / (2 * Real.pi) := by
    rw [Tk_self, So_eq, Kc.eq']; /-> ⊢ 0 ≤ ((∫ (x : Space), gradSq w.f x) / 2 + 2 * ∫ (x : Space), r.f x * w.f x) + (∫ (x : Space) (y : Space), r.f x * r.f y * Kc.k ‖x - y‖) / (2 * Real.pi) -/ simpa only [Kc, mul_one_div] using green_ineq r.tr w.tr
  rw [← sub_nonneg]; refine (div_nonneg (A (Vm x.1 + x.2) (thet • w + tau • x.1)) th.le).trans_eq ?_
  --> ⊢ ((Tk (thet • w + tau • x.1)) (thet • w + tau • x.1) + 2 * (So (Vm x.1 + x.2)) (thet • w + tau • x.1) + (Kc.B (Vm x.1 + x.2)) (Vm x.1 + x.2) / (2 * Real.pi)) / thet = … - ((Du x) x + (Hb w) w - thet * (Tk w) w)
  rw [Du_eq]; generalize Kc.B _ _ = k
  --> k : ℝ
  --> ⊢ (… + k / (2 * Real.pi)) / thet = … - (tau * cc1 * (Tk x.1) x.1 + (2 * cc1 - 1) * (So (Vm x.1)) x.1 + cc1 * ((So x.2) x.1 + (So x.1) x.2) - cc2 * k + (Hb w) w - thet * (Tk w) w)
  simp only [Hb_eq, map_add, map_smul, LinearMap.add_apply, LinearMap.smul_apply, smul_eq_mul, cc1, cc2, Tk_comm w x.1, Vm_comm w x.1, So_comm x.1 x.2]; field_simp; ring
def bs (j : ℕ) : TS := if j < nA then gm j else ml (gm (nF + moi ((j - nA) / nP))) (gp ((j - nA) % nP))
theorem bs_lt {j} (h : j < nA) : bs j = gm j := if_pos h
theorem FA : nF ≤ nA := Nat.le_add_right ..
theorem cl_bs (j) : Cl (bs j) (bcl j) := by
  unfold bs bcl; by_cases h : j < nA <;> simp only [h, if_true, if_false]; /-> h : j < nA  ⊢ Cl (gm j) fun k => cl1 j k -/ exacts [cl_one _, cl_two ..]
def Pq (h : ℕ) : TS →ₗ[ℝ] TS := (1 / 4 : ℝ) • R4.P h
theorem Pq_eq (h u) : Pq h u = (1 / 4 : ℝ) • R4.P h u := rfl
theorem Pq_cov {h} (hh : h < 4) (u) : Pq h u ∈ R4.Cov h := Submodule.smul_mem _ _ (R4.cov hh u)
theorem So_Pq {h u} (hh : h < 4) (hu : u ∈ R4.Cov h) (f) : So (Pq h f) u = So f u := by simp [Pq_eq, So_inv.P, Rp.P_cov hh hh hu]
def el (j : ℕ) : TS × TS := if j < nRt then (gm j, 0) else (0, bs (j - nRt))
def eh (h j : ℕ) : TS × TS := (1 / 4 : ℝ) • RP.P h (el j)
theorem eh_t (h) {j} (hj : j < nRt) : eh h j = (Pq h (gm j), 0) := by simp [eh, el, hj, RP_P, Pq_eq]
theorem eh_b (h j) : eh h (nRt + j) = (0, Pq h (bs j)) := by simp [eh, el, RP_P, Pq_eq]
def sm (h k : ℕ) : TS × TS := if son h k = 0 then 0 else if k < nRt then eh h k else if k < nRt + lM then ∑ i ∈ range nF, ubc (k - nRt) i • eh h (nRt + i)
  else ∑ i ∈ range nB, ebc (k - (nRt + lM)) i • eh h (nRt + i)
theorem solve_of (N : ℕ) (L : ℕ → (ℕ → ℝ) →ₗ[ℝ] ℝ) (h : ∀ v, (∀ i < N, L i v = 0) → ∀ i < N, v i = 0) (t : ℕ → ℝ) : ∃ v, ∀ i < N, L i v = t i := by
  let E : (Fin N → ℝ) →ₗ[ℝ] ℕ → ℝ := mkL (fun v i => if h : i < N then v ⟨i, h⟩ else 0) (by intros; ext i; /-> c✝ d✝ : ℝ;  u✝ w✝ : Fin N → ℝ;  i : ℕ  ⊢ (if h : i < N then (c✝ • u✝ + d✝ • w✝) ⟨i, h⟩ else 0) = ((c✝ • fun i => if h : i < N then u✝ ⟨i, h⟩ else 0) + d✝ • fun i => if h : i < N then w✝ ⟨i, h⟩ else 0) i -/ by_cases h : i < N <;> simp [h])
  let T : (Fin N → ℝ) →ₗ[ℝ] Fin N → ℝ := LinearMap.pi fun i => L i ∘ₗ E
  obtain ⟨v, hv⟩ := LinearMap.surjective_of_injective ((injective_iff_map_eq_zero T).2 fun v hv => funext fun i =>
    (dif_pos i.2).symm.trans (h (E v) (fun j hj => congrFun hv ⟨j, hj⟩) i i.2)) fun i => t i
  --> v : Fin N → ℝ;  hv : T v = fun i => t ↑i
  exact ⟨E v, fun i hi => congrFun hv ⟨i, hi⟩⟩
variable (G : Gs.Facts) (P : Pot.Facts) (F : Pr.Facts) (D : Sd.Facts) (O : Ob.Facts)
include G O in
theorem DB_eq {h} (hh : h < 4) (i j) : DB h i j = Du (eh h i) (eh h j) := by
  have V : Vt = ∑ l ∈ range nV, vlw l • gam (vlm l) (vlg l) := by
    simp only [vlw, sum_smul (s := range nO)]; rw [sum_comm, Vt]; sc m hm
    --> m : ℕ;  hm : m < nO
    --> ⊢ vco m • sy m = ∑ x ∈ range nV, (∑ g ∈ range 4, dl (vix m g) x * vco m) • gam (vlm x) (vlg x)
    rcases O.1.2 m hm with e | e
    --> e : vco m = 0
    · simp [e]
    --> e : ∀ g < 4, vix m g < nV ∧ eqg (nF + m) g (vlm (vix m g)) (vlg (vix m g)) = 1
    rw [gather fun g hg => (e g hg).1, sy, R4.P_eq, smul_sum]; sc g hg; rw [← eqg_eq (e g hg).2]; /-> g : ℕ;  hg : g < 4  ⊢ vco m • chi 0 g • (R4.ρ g) (gm (nF + m)) = vco m • gam (nF + m) g -/ simp
  have V2 (r) : ml Vt (gm r) = ∑ l ∈ range nV, vlw l • ml (gm r) (gam (vlm l) (vlg l)) := by rw [ml_comm, V]; /-> ⊢ (ml (gm r)) (∑ l ∈ range nV, vlw l • gam (vlm l) (vlg l)) = … -/ simp
  have bt {r} (hr : r < nRt) := bs_lt (hr.trans_le (O.1.1.trans FA))
  --> bt : ∀ {r : ℕ}, r < nRt → bs r = gm r
  have cbb (i j) {g} (hg : g < 4) : Cbb i j g = Kc.B (bs i) (R4.ρ g (bs j)) := by
    unfold Cbb; split_ifs with c
    --> c : i < j  ⊢ CBB j i g = (Kc.B (bs i)) ((R4.ρ g) (bs j))
    · rw [CBB, if_neg (by omega), ← Kc.inv.move hg, Kc.comm]; /-> ⊢ bcl j 0 * bcl i 0 * kco (bcl j 1 + bcl i 1) (n3 (bcl j 2 - chi 1 g * bcl i 2) (bcl j 3 - chi 2 g * bcl i 3) (bcl j 4 - bcl i 4)) = (Kc.B (bs j)) ((R4.ρ g) (bs i)) -/ exact Kc_K (cl_bs _) (cl_bs _) g
    --> c : ¬i < j  ⊢ CBB i j g = (Kc.B (bs i)) ((R4.ρ g) (bs j))
    · rw [CBB, if_neg c]; /-> ⊢ bcl i 0 * bcl j 0 * kco (bcl i 1 + bcl j 1) (n3 (bcl i 2 - chi 1 g * bcl j 2) (bcl i 3 - chi 2 g * bcl j 3) (bcl i 4 - bcl j 4)) = (Kc.B (bs i)) ((R4.ρ g) (bs j)) -/ exact Kc_K (cl_bs _) (cl_bs _) g
  have sbb (i j g) : Sbb i j g = So (bs i) (R4.ρ g (bs j)) := So_K (cl_bs _) (cl_bs _) g
  have cbv (i) {s g} (hs : s < nRt) (hg : g < 4) : CBV i (cix s g) = Kc.B (bs i) (ml Vt (gam s g)) := by
    have l : cpg (cix s g) < 4 := by have := (G.2.1 s hs g hg).1; unfold eqg at this; split at this; tauto; /-> h✝ : ¬(s = cpr (cix s g) ∧ g < 4 ∧ cpg (cix s g) < 4 ∧ (par 1 g = par 1 (cpg (cix s g)) ∨ gz s 0 = 0) ∧ (par 2 g = par 2 (cpg (cix s g)) ∨ gz s 1 = 0));  this : 0 = 1 -/ omega
    rw [← gp_cix G hs hg, ← rho_Vt l, V2]; simp only [map_sum, map_smul, ← Kc_K (cl_bs _) (cl_two ..)]; /-> ⊢ CBV i (cix s g) = ∑ x ∈ range nV, vlw x • kv kco (bcl i) (cl2 (cpr (cix s g)) (vlm x) (vlg x)) (cpg (cix s g)) -/ rfl
  have cvv {r s g} (hr : r < nRt) (hs : s < nRt) (hg : g < 4) : CVV (cnw (cix r 0) (cix s g)) = Kc.B (ml Vt (gm r)) (ml Vt (gam s g)) := by
    have (w : ℕ) : CVV w = Kc.B (ml Vt (gm (rwA w))) (R4.ρ (rwg w) (ml Vt (gm (rwb w)))) := by
      rw [V2, V2, map_sum (R4.ρ _)]; simp only [map_smul (R4.ρ _), bsum, ← Kc_K (cl_two ..) (cl_two ..)]; /-> ⊢ CVV w = ∑ x ∈ range nV, vlw x * ∑ x_1 ∈ range nV, vlw x_1 * kv kco (cl2 (rwA w) (vlm x) (vlg x)) (cl2 (rwb w) (vlm x_1) (vlg x_1)) (rwg w) -/ rfl
    have p := (G.2.1 r hr 0 four_pos).2.1; have q := (G.2.1 s hs g hg).2.1
    --> p : cix r 0 < nPt;  q : cix s g < nPt
    have l : rwg (cnw (cix r 0) (cix s g)) < 4 := by have := G.2.2.1 _ p _ q; unfold cnok at this; split_ifs at this <;> omega
    obtain ⟨x, y⟩ := can G p q
    --> x : cne (cix r 0) (cix s g) < 4
    --> y : (if cns (cix r 0) (cix s g) = 0 then (gp (cix r 0), gp (cix s g)) else (gp (cix s g), gp (cix r 0))) = ((R4.ρ (cne (cix r 0) (cix s g))) (gm (rwA (cnw (cix r 0) (cix s g)))), (R4.ρ (cne (cix r 0) (cix s g))) (gam (rwb (cnw (cix r 0) (cix s g))) (rwg (cnw (cix r 0) (cix s g)))))
    rw [gp_cix G hr four_pos, gp_cix G hs hg, gam, R4.one] at y
    --> y : (if cns (cix r 0) (cix s g) = 0 then (gm r, gam s g) else (gam s g, gm r)) = …
    rw [this, rho_Vt l]; split at y <;> rw [Prod.mk.injEq] at y <;> rw [y.1, y.2, ← rho_Vt x, ← rho_Vt x, Kc.inv _ x]; /-> h✝ : ¬cns (cix r 0) (cix s g) = 0;  y : gam s g = … ∧ gm r = …  ⊢ (Kc.B ((ml Vt) (gm (rwA (cnw (cix r 0) (cix s g)))))) ((ml Vt) ((R4.ρ (rwg (cnw (cix r 0) (cix s g)))) (gm (rwb (cnw (cix r 0) (cix s g)))))) = (Kc.B ((ml Vt) (gam (rwb (cnw (cix r 0) (cix s g))) (rwg (cnw (cix r 0) (cix s g)))))) ((ml Vt) (gm (rwA (cnw (cix r 0) (cix s g))))) -/ exact Kc.comm ..
  have dbt (i) {s g} (hs : s < nRt) (hg : g < 4) : Dbt i s g = Du (0, bs i) (RP.ρ g (gm s, 0)) := by
    simp [Dbt, Du_eq, RP_eq, sbb, cbb _ _ hg, cbv _ hs hg, bt hs, Vm_eq]
  have dee (g) (hg : g < 4) : Dee i j g = Du (el i) (RP.ρ g (el j)) := by
    unfold Dee el; split_ifs with a b b
    --> a : i < nRt;  b : j < nRt  ⊢ Dtt i j g = (Du (gm i, 0)) ((RP.ρ g) (gm j, 0))
    · have e1 : So (ml Vt (gm i)) (gam j g) = ∑ l ∈ range nV, vlw l * kv kov (vcl i l) (cl1 j) g := by
        rw [V2, bsuml]; simp only [← So_K (cl_two ..) (cl_one _)]; /-> ⊢ ∑ x ∈ range nV, vlw x * kv kov (cl2 i (vlm x) (vlg x)) (cl1 j) g = … -/ rfl
      change tau * cc1 * kv kki (cl1 i) (cl1 j) g + _ * (_ + ∑ l ∈ range nV, vlw l * kv kov (vcl i l) (cl1 j) g) - _ = _
      --> ⊢ tau * cc1 * kv kki (cl1 i) (cl1 j) g + (2 * cc1 - 1) * (kap * Sbb i j g + ∑ l ∈ range nV, vlw l * kv kov (vcl i l) (cl1 j) g) - cc2 * (kap * (kap * Cbb i j g + CBV i (cix j g) + CBV j (cix i g)) + CVV (cnw (cix i 0) (cix j g))) = (Du (gm i, 0)) ((RP.ρ g) (gm j, 0))
      rw [← e1, Tk_K (cl_one _) (cl_one _), sbb, cbb _ _ hg, cbv _ b hg, cbv _ a hg, cvv a b hg, bt a, bt b, ← rho_Vt hg (gm i), ← Kc.inv.move hg (gm j), Kc.comm (R4.ρ g _)]
      --> ⊢ tau * cc1 * (Tk (gm i)) ((R4.ρ g) (gm j)) + (2 * cc1 - 1) * (kap * (So (gm i)) ((R4.ρ g) (gm j)) + (So ((ml Vt) (gm i))) (gam j g)) - cc2 * (kap * (kap * (Kc.B (gm i)) ((R4.ρ g) (gm j)) + (Kc.B (gm i)) ((ml Vt) (gam j g)) + (Kc.B ((ml Vt) (gm i))) ((R4.ρ g) (gm j))) + (Kc.B ((ml Vt) (gm i))) ((ml Vt) (gam j g))) = (Du (gm i, 0)) ((RP.ρ g) (gm j, 0))
      simp only [Du_eq, RP_eq, Vm_eq, map_add, map_smul, map_zero, LinearMap.add_apply, LinearMap.smul_apply, LinearMap.zero_apply, smul_eq_mul, gam]; ring
    --> a : i < nRt;  b : ¬j < nRt  ⊢ Dbt (j - nRt) i g = (Du (gm i, 0)) ((RP.ρ g) (0, bs (j - nRt)))
    · rw [dbt _ a hg, ← Du_inv.move hg, Du_comm]
    --> a : ¬i < nRt;  b : j < nRt  ⊢ Dbt (i - nRt) j g = (Du (0, bs (i - nRt))) ((RP.ρ g) (gm j, 0))
    · exact dbt _ b hg
    --> a : ¬i < nRt;  b : ¬j < nRt
    --> ⊢ -cc2 * Cbb (i - nRt) (j - nRt) g = (Du (0, bs (i - nRt))) ((RP.ρ g) (0, bs (j - nRt)))
    · simp [Du_eq, RP_eq, cbb _ _ hg]
  simp only [eh, map_smul, LinearMap.smul_apply, Du_inv.PP hh]; rw [DB, scong fun g hg => by rw [dee g (mr hg)]]; simp; /-> ⊢ (∑ i_1 ∈ range 4, chi h i_1 * (Du (el i)) ((RP.ρ i_1) (el j))) / 4 = 4⁻¹ * ∑ i_1 ∈ range 4, chi h i_1 * (Du (el i)) ((RP.ρ i_1) (el j)) -/ ring
include G in
theorem ubc_eq (a) : Pq (lir a) (∑ r ∈ range nF, ubc a r • gm r) = ph a ∨ nF < nRt := by
  refine or_iff_not_imp_right.2 fun h => ?_
  --> h : ¬nF < nRt  ⊢ (Pq (lir a)) (∑ r ∈ range nF, ubc a r • gm r) = ph a
  simp only [ubc]; rw [gather fun j hj => by have := sar_lt G (sa_ok G (i4 a) hj).1; have := G.1.1; omega, ph, orb_P G i4, Pq_eq]
  --> ⊢ (1 / 4) • (R4.P (lir a)) (∑ k ∈ range (san (lir a)), (4 * lU a k) • gm (sar (sao (lir a) + k))) = (R4.P (lir a)) (∑ j ∈ range (san (lir a)), lU a j • gm (sar (sao (lir a) + j)))
  simp only [mul_smul, ← smul_sum, map_smul]; /-> ⊢ (1 / 4) • 4 • (R4.P (lir a)) (∑ x ∈ range (san (lir a)), lU a x • gm (sar (sao (lir a) + x))) = … -/ module
include G D O in
theorem ebc_eq {a} (ha : a < lM) : Pq (lir a) (∑ j ∈ range nB, ebc a j • bs j) = eta a := by
  have U (a) := (ubc_eq G a).resolve_right O.1.1.not_gt
  --> U : ∀ (a : ℕ), (Pq (lir a)) (∑ r ∈ range nF, ubc a r • gm r) = ph a
  have A : ∑ j ∈ range nB, ebc a j • bs j = ∑ j ∈ range nF, (if a < 12 then 4 * Fkr a j else 0) • gm j - ∑ b ∈ range lM, Hm a b • ∑ j ∈ range nF, ubc b j • gm j + (2:ℝ) • sv a := by
    rw [nB, sum_range_add]; congr 1
    --> ⊢ ∑ x ∈ range nA, ebc a x • bs x = …
    · simp only [smul_sum]; rw [sum_comm, ← sum_sub_distrib, ← sum_lt FA]; sc j hj
      --> j : ℕ;  hj : j < nA
      --> ⊢ ebc a j • bs j = if j < nF then … - ∑ x ∈ range lM, Hm a x • ubc x j • gm j else 0
      rw [ebc, if_pos hj, bs_lt hj]; /-> ⊢ (if j < nF then (if a < 12 then 4 * Fkr a j else 0) - ∑ b ∈ range lM, Hm a b * ubc b j else 0) • gm j = … -/ by_cases c : j < nF <;> simp only [c, if_true, if_false, zero_smul, sub_smul, sum_smul, mul_smul]
    --> ⊢ ∑ x ∈ range (nZ * nP), ebc a (nA + x) • bs (nA + x) = 2 • sv a
    · simp only [ebc, bs, show ∀ x, ¬nA + x < nA by omega, if_false, Nat.add_sub_cancel_left]
      --> ⊢ ∑ x ∈ range (nZ * nP), (2 * ∑ x_1 ∈ range lM, Za (x / nP) x_1 a * ocf x_1 (x % nP)) • (ml (gm (nF + moi (x / nP)))) (gp (x % nP)) = 2 • sv a
      rw [sum_range_div_mod nZ nP fun k p => (2 * ∑ b ∈ range lM, Za k b a * ocf b p) • ml (gm (nF + moi k)) (gp p)]
      --> ⊢ ∑ i ∈ range nZ, ∑ j ∈ range nP, (2 * ∑ b ∈ range lM, Za i b a * ocf b j) • (ml (gm (nF + moi i))) (gp j) = 2 • sv a
      simp only [sv, ph_eq G, map_sum, map_smul, smul_sum, mul_smul, sum_smul]; sc k hk; /-> k : ℕ;  hk : k < nZ  ⊢ ∑ x ∈ range nP, ∑ x_1 ∈ range lM, 2 • Za k x_1 a • ocf x_1 x • (ml (gm (nF + moi k))) (gp x) = ∑ x ∈ range lM, ∑ x_1 ∈ range nP, 2 • Za k x a • ocf x x_1 • (ml (gm (nF + moi k))) (gp x_1) -/ exact sum_comm
  have B (b) (hb : b ∈ range lM) : Hm a b • Pq (lir a) (∑ j ∈ range nF, ubc b j • gm j) =
      (1 / 2 : ℝ) • HH a b • ph b + if a < 12 then (∑ r ∈ range nF, Fkr a r * tpr r b) • R4.P (lir a) (ph b) else 0 := by
    rw [Hm, Rp.P_cov (i4 a) (i4 b) (ph_cov G b)]; by_cases e : lir a = lir b
    --> e : lir a = lir b
    --> ⊢ (if lir a = lir b then HH a b / 2 + if a < 12 then 4 * ∑ r ∈ range nF, Fkr a r * tpr r b else 0 else 0) • … = (1 / 2) • HH a b • ph b + if a < 12 then (∑ r ∈ range nF, Fkr a r * tpr r b) • (if lir a = lir b then ↑4 else 0) • ph b else 0
    · rw [if_pos e, if_pos e, e, U]; /-> ⊢ (HH a b / 2 + …) • ph b = (1 / 2) • HH a b • ph b + if a < 12 then (∑ r ∈ range nF, Fkr a r * tpr r b) • ↑4 • ph b else 0 -/ split <;> module
    --> e : ¬lir a = lir b
    --> ⊢ (if lir a = lir b then HH a b / 2 + if a < 12 then 4 * ∑ r ∈ range nF, Fkr a r * tpr r b else 0 else 0) • … = (1 / 2) • HH a b • ph b + if a < 12 then (∑ r ∈ range nF, Fkr a r * tpr r b) • (if lir a = lir b then ↑4 else 0) • ph b else 0
    · simp [e, (D.2.2.2.2.2.2.2.1.2 a ha b (mr hb)).resolve_left e]
  rw [A, map_add, map_sub, map_sum _ _ (range lM)]; simp only [map_smul]; rw [sum_congr rfl B, sum_add_distrib, ← smul_sum, eta, Pq_eq, Pq_eq]
  --> ⊢ (1 / 4) • (R4.P (lir a)) (∑ j ∈ range nF, (if a < 12 then 4 * Fkr a j else 0) • gm j) - ((1 / 2) • ∑ x ∈ range lM, HH a x • ph x + ∑ x ∈ range lM, if a < 12 then (∑ r ∈ range nF, Fkr a r * tpr r x) • (R4.P (lir a)) (ph x) else 0) + 2 • (1 / 4) • (R4.P (lir a)) (sv a) = ((1 / 2) • (R4.P (lir a)) (sv a) + if a < 12 then (R4.P (lir a)) (∑ r ∈ range nF, Fkr a r • oo r) else 0) - (1 / 2) • ∑ b ∈ range lM, HH a b • ph b
  by_cases c : a < 12
  --> c : a < 12
  · simp only [if_pos c, oo, ta, smul_sub, sum_sub_distrib, map_sub, mul_smul, sum_smul, ← smul_sum (r := (4:ℝ)), map_smul]
    --> ⊢ (1 / 4) • 4 • (R4.P (lir a)) (∑ x ∈ range nF, Fkr a x • gm x) - (… + ∑ x ∈ range lM, ∑ x_1 ∈ range nF, Fkr a x_1 • tpr x_1 x • (R4.P (lir a)) (ph x)) + 2 • (1 / 4) • (R4.P (lir a)) (sv a) = (1 / 2) • (R4.P (lir a)) (sv a) + ((R4.P (lir a)) (∑ x ∈ range nF, Fkr a x • gm x) - (R4.P (lir a)) (∑ x ∈ range nF, Fkr a x • ∑ a ∈ range lM, tpr x a • ph a)) - (1 / 2) • ∑ x ∈ range lM, HH a x • ph x
    rw [sum_comm]; simp only [map_sum, map_smul, ← smul_sum]; /-> ⊢ (1 / 4) • 4 • ∑ x ∈ range nF, Fkr a x • (R4.P (lir a)) (gm x) - (… + ∑ x ∈ range nF, Fkr a x • ∑ x_1 ∈ range lM, tpr x x_1 • (R4.P (lir a)) (ph x_1)) + 2 • (1 / 4) • (R4.P (lir a)) (sv a) = (1 / 2) • (R4.P (lir a)) (sv a) + (∑ x ∈ range nF, Fkr a x • (R4.P (lir a)) (gm x) - ∑ x ∈ range nF, Fkr a x • ∑ x_1 ∈ range lM, tpr x x_1 • (R4.P (lir a)) (ph x_1)) - … -/ module
  --> c : ¬a < 12
  · simp only [if_neg c, zero_smul, sum_const_zero, map_zero]; /-> ⊢ (1 / 4) • 0 - (… + 0) + 2 • (1 / 4) • (R4.P (lir a)) (sv a) = (1 / 2) • (R4.P (lir a)) (sv a) + 0 - (1 / 2) • ∑ x ∈ range lM, HH a x • ph x -/ module
include G P D O in
theorem sector {h} (hh : h < 4) {u} (hu : u ∈ R4.Cov h) (z : ℕ → ℝ) : 0 ≤ Hb u u + 2 * ∑ a ∈ range lM, So (eta a) u * So (ph a) u +
    2 * ∑ r ∈ range nF, z r * So (oo r) u + ∑ r ∈ range nF, ∑ s ∈ range nF, z r * Gam h r s * z s := by
  obtain ⟨-, th, pp⟩ := P.2.2.2.2.2.2.2.1
  --> th : 0 < thet;  pp : ∀ m < nD, 0 < poc m
  have lin (n) (c : ℕ → ℝ) : ∑ i ∈ range n, c i • eh h (nRt + i) = (0, Pq h (∑ i ∈ range n, c i • bs i)) := by
    apply Prod.ext <;> simp [eh_b, Prod.fst_sum, Prod.snd_sum]
  have s0 (k) (hk : k < nRt) : sm h k = (Pq h (gm k), 0) := by simp [sm, son, hk, eh_t]
  have o1 (a) (ha : a < lM) : son h (nRt + a) = 0 ↔ ¬lir a = h := by simp [son, ha]
  have o2 (a) : son h (nRt + lM + a) = 0 ↔ ¬lir a = h := by simp [son, show ¬nRt + lM + a < nRt by omega]
  have s1 (a) (ha : a < lM) : sm h (nRt + a) = (0, if lir a = h then ph a else 0) := by
    by_cases e : lir a = h; swap; /-> e : ¬lir a = h -/ (simp [sm, o1 a ha, e]; /-> ⊢ 0 = (0, 0) -/ rfl)
    --> e : lir a = h
    rw [sm, if_neg (by simp [o1 a ha, e]), if_neg (by omega), if_pos (by omega), lin, if_pos e, ← (ubc_eq G a).resolve_right O.1.1.not_gt, e, Nat.add_sub_cancel_left]
    --> ⊢ (0, (Pq h) (∑ i ∈ range nF, ubc a i • bs i)) = (0, (Pq h) (∑ r ∈ range nF, ubc a r • gm r))
    congr 2; sc i hi; /-> i : ℕ;  hi : i < nF  ⊢ ubc a i • bs i = ubc a i • gm i -/ rw [bs_lt (hi.trans_le FA)]
  have s2 (a) (ha : a < lM) : sm h (nRt + lM + a) = (0, if lir a = h then eta a else 0) := by
    by_cases e : lir a = h; swap; (simp [sm, o2 a, e]; /-> e : ¬lir a = h  ⊢ 0 = (0, 0) -/ rfl)
    --> e : lir a = h
    rw [sm, if_neg (by simp [o2 a, e]), if_neg (by omega), if_neg (by omega), lin, if_pos e, ← ebc_eq G D O ha, e, Nat.add_sub_cancel_left]
  have ds (k j) : DS h k j = Du (sm h k) (eh h j) := by rw [Du_comm, DS, sm]; /-> ⊢ (if son h k = 0 then 0 else if k < nRt then DB h j k else if k < nRt + lM then ∑ i ∈ range nF, ubc (k - nRt) i * DB h j (nRt + i) else ∑ i ∈ range nB, ebc (k - (nRt + lM)) i * DB h j (nRt + i)) = (Du (eh h j)) (if son h k = 0 then 0 else if k < nRt then eh h k else if k < nRt + lM then ∑ i ∈ range nF, ubc (k - nRt) i • eh h (nRt + i) else ∑ i ∈ range nB, ebc (k - (nRt + lM)) i • eh h (nRt + i)) -/ split_ifs <;> simp [DB_eq G O hh]
  have dss (j k) : DSS h j k = Du (sm h j) (sm h k) := by rw [DSS, sm.eq_1 h k]; /-> ⊢ (if son h k = 0 then 0 else if k < nRt then DS h j k else if k < nRt + lM then ∑ i ∈ range nF, ubc (k - nRt) i * DS h j (nRt + i) else ∑ i ∈ range nB, ebc (k - (nRt + lM)) i * DS h j (nRt + i)) = (Du (sm h j)) (if son h k = 0 then 0 else if k < nRt then eh h k else if k < nRt + lM then ∑ i ∈ range nF, ubc (k - nRt) i • eh h (nRt + i) else ∑ i ∈ range nB, ebc (k - (nRt + lM)) i • eh h (nRt + i)) -/ split_ifs <;> simp [ds]
  obtain ⟨y, hy⟩ : ∃ y : ℕ → (ℕ → ℝ) →ₗ[ℝ] ℝ, ∀ k v, y k v = ∑ i ∈ range (nA + lM), v i * Xm h i k :=
    ⟨fun k => ∑ i ∈ range (nA + lM), Xm h i k • LinearMap.proj i, by simp [mul_comm]⟩
  obtain ⟨f, hf⟩ : ∃ f : (ℕ → ℝ) →ₗ[ℝ] TS, ∀ v, f v = ∑ k ∈ range nRt, y k v • Pq h (gm k) :=
    ⟨∑ k ∈ range nRt, (y k).smulRight (Pq h (gm k)), by simp⟩
  have key (u) (hu : u ∈ R4.Cov h) (v : ℕ → ℝ) (c1 : ∀ m < nD, -icf (nF + m) * v (nF + m) + So (gm (nF + m)) (f v) = So (gm (nF + m)) u) (c2 : ∀ a < lM, v (nA + a) = So (ph a) u) :
      tiny * ∑ i ∈ range (nA + lM), v i * v i ≤ Hb u u + 2 * ∑ a ∈ range lM, So (eta a) u * So (ph a) u +
      2 * ∑ r ∈ range nF, v r * So (oo r) u + ∑ r ∈ range nF, ∑ s ∈ range nF, v r * Gam h r s * v s := by
    have fc : f v ∈ R4.Cov h := hf v ▸ sum_mem fun _ _ => Submodule.smul_mem _ _ (Pq_cov hh _)
    have off (a) (e : ¬lir a = h) : So (ph a) u = 0 := So_inv.orth (i4 a) hh (ph_cov G a) hu e
    obtain ⟨x, hx⟩ : ∃ x, x = ∑ i ∈ range nA, v i • eh h (nRt + i) := ⟨_, rfl⟩
    obtain ⟨s, hs⟩ : ∃ x, x = ∑ k ∈ range nS, y k v • sm h k := ⟨_, rfl⟩
    have f1 : (x + s).1 = f v := by
      rw [hx, hs, lin, nS, sum_range_add, sum_range_add, hf]; /-> ⊢ ((0, (Pq h) (∑ i ∈ range nA, v i • bs i)) + (∑ x ∈ range nRt, (y x) v • sm h x + ∑ x ∈ range lM, (y (nRt + x)) v • sm h (nRt + x) + ∑ x ∈ range lM, (y (nRt + lM + x)) v • sm h (nRt + lM + x))).1 = ∑ k ∈ range nRt, (y k) v • (Pq h) (gm k) -/ simp +contextual only [Prod.fst_add, Prod.fst_sum, s0 _ (mr _), s1 _ (mr _), s2 _ (mr _), Prod.smul_fst, smul_zero, sum_const_zero, add_zero, zero_add]
      all_goals (rw [sum_eq_zero (s := range lM) fun a ha => by simp [s1 a (mr ha)], sum_eq_zero (s := range lM) fun a ha => by simp [s2 a (mr ha)], add_zero, add_zero]; sc k hk; rw [s0 k hk])
    have A := Du_le th (x + s) (u - f v)
    --> A : (Du (x + s)) (x + s) + (Hb (u - f v)) (u - f v) - thet * (Tk (u - f v)) (u - f v) ≤ (Hb (u - f v + (x + s).1)) (u - f v + (x + s).1) + 2 * (So (x + s).2) (u - f v + (x + s).1)
    rw [f1, sub_add_cancel] at A
    --> A : … ≤ (Hb u) u + 2 * (So (x + s).2) u
    have B := Hb_ge P (u - f v)
    --> B : thet * (Tk (u - f v)) (u - f v) ≤ (Hb (u - f v)) (u - f v) + ∑ m ∈ range nD, poc m * ∑ g ∈ range 4, (So (gam (nF + m) g)) (u - f v) ^ 2 / cl1 (nF + m) 0
    rw [scong (g := fun m => v (nF + m) * icf (nF + m) * v (nF + m)) fun m hm => by
      --> m : ℕ;  hm : m ∈ range nD
      --> ⊢ poc m * ∑ g ∈ range 4, (So (gam (nF + m) g)) (u - f v) ^ 2 / cl1 (nF + m) 0 = v (nF + m) * icf (nF + m) * v (nF + m)
      have p := pp m (mr hm)
      --> p : 0 < poc m
      have q : 0 < cl1 (nF + m) 0 := by have := ga_pos (nF + m); rw [cl1, if_pos rfl]; /-> this : 0 < ga (nF + m)  ⊢ 0 < √(Real.pi * (1 / ga (nF + m))) ^ 3 -/ positivity
      rw [scong (g := fun _ => (icf (nF + m) * v (nF + m)) ^ 2 / cl1 (nF + m) 0) fun g hg => by
        --> g : ℕ;  hg : g ∈ range 4
        --> ⊢ (So (gam (nF + m) g)) (u - f v) ^ 2 / cl1 (nF + m) 0 = (icf (nF + m) * v (nF + m)) ^ 2 / cl1 (nF + m) 0
        rw [So_comm, So_inv.right (sub_mem hu fc) (mr hg), So_comm, map_sub, ← c1 m (mr hm), mul_pow, sq, chi_sq]; /-> ⊢ 1 * (-icf (nF + m) * v (nF + m) + (So (gm (nF + m))) (f v) - (So (gm (nF + m))) (f v)) ^ 2 / cl1 (nF + m) 0 = … -/ ring]
      --> ⊢ poc m * ∑ i ∈ range 4, (icf (nF + m) * v (nF + m)) ^ 2 / cl1 (nF + m) 0 = …
      simp [icf]; field_simp] at B
    --> B : thet * (Tk (u - f v)) (u - f v) ≤ (Hb (u - f v)) (u - f v) + ∑ i ∈ range nD, v (nF + i) * icf (nF + i) * v (nF + i)
    have x2 : So x.2 u = ∑ r ∈ range nF, v r * So (gm r) u + (-∑ m ∈ range nD, v (nF + m) * icf (nF + m) * v (nF + m) + ∑ m ∈ range nD, v (nF + m) * So (gm (nF + m)) (f v)) := by
      rw [hx, lin, So_Pq hh hu, bsuml, scong fun i hi => by rw [bs_lt (mr hi)], nA, sum_range_add, ← sum_neg_distrib, ← sum_add_distrib]; congr 1; sc m hm; rw [← c1 m hm]; /-> m : ℕ;  hm : m < nD  ⊢ v (nF + m) * (-icf (nF + m) * v (nF + m) + (So (gm (nF + m))) (f v)) = -(v (nF + m) * icf (nF + m) * v (nF + m)) + … -/ ring
    have s2' : So s.2 u = ∑ a ∈ range lM, (∑ i ∈ range (nA + lM), v i * dXy h i a) * So (ph a) u - ∑ r ∈ range nF, v r * So (ta r) u + ∑ a ∈ range lM, So (eta a) u * So (ph a) u := by
      simp only [hs, Prod.snd_sum, Prod.smul_snd, bsuml, ta]; rw [nS, sum_range_add, sum_range_add, sum_eq_zero fun k hk => by simp [s0 k (mr hk)], zero_add]; congr 1
      --> ⊢ ∑ x ∈ range lM, (y (nRt + x)) v * (So (sm h (nRt + x)).2) u = … - ∑ x ∈ range nF, v x * ∑ j ∈ range lM, tpr x j * (So (ph j)) u
      · simp only [mul_sum]; rw [sum_comm, ← sum_sub_distrib]; sc a ha; rw [s1 a ha]
        --> a : ℕ;  ha : a < lM
        --> ⊢ (y (nRt + a)) v * (So (0, if lir a = h then ph a else 0).2) u = … - ∑ x ∈ range nF, v x * (tpr x a * (So (ph a)) u)
        by_cases e : lir a = h; swap; simp [e, off a e]
        --> e : lir a = h
        simp [hy, Xm, o1 a ha, e, ha, mul_sub, sum_lt (show nF ≤ nA + lM by have := FA; omega), sub_mul, sum_mul, mul_assoc]
      --> ⊢ ∑ x ∈ range lM, (y (nRt + lM + x)) v * (So (sm h (nRt + lM + x)).2) u = …
      · sc a ha; rw [s2 a ha]; by_cases e : lir a = h; swap; /-> a : ℕ;  ha : a < lM;  e : ¬lir a = h  ⊢ (y (nRt + lM + a)) v * (So (0, if lir a = h then eta a else 0).2) u = (So (eta a)) u * (So (ph a)) u -/ simp [e, off a e]
        --> a : ℕ;  ha : a < lM;  e : lir a = h
        --> ⊢ (y (nRt + lM + a)) v * (So (0, if lir a = h then eta a else 0).2) u = (So (eta a)) u * (So (ph a)) u
        simp [hy, Xm, o2 a, e, ha, show ¬nRt + lM + a < nRt by omega, dl, c2 a ha, mul_comm]
    have Q := O.2.1 h hh v
    have q1 : ∑ i ∈ range (nA + lM), ∑ j ∈ range (nA + lM), v i * (∑ k ∈ range nS, if son h k = 0 then 0 else Xm h i k * BX h j k) * v j =
        2 * (Du s x - ∑ m ∈ range nD, v (nF + m) * So (gm (nF + m)) (f v)) + Du s s := by
      have e : ∑ m ∈ range nD, v (nF + m) * So (gm (nF + m)) (f v) = ∑ k ∈ range nS, y k v * ∑ j ∈ range nA, v j * if j < nF then 0 else if k < nRt then (∑ g ∈ range 4, chi h g * Sbb j k g) / 4 else 0 := by
        simp only [mul_sum (range nA)]; rw [sum_comm, nA, sum_range_add, sum_eq_zero (s := range nF) fun j hj => by simp [mr hj], zero_add]; sc m hm
        --> m : ℕ;  hm : m < nD
        --> ⊢ … = ∑ x ∈ range nS, (y x) v * (v (nF + m) * if nF + m < nF then 0 else if x < nRt then (∑ g ∈ range 4, chi h g * Sbb (nF + m) x g) / 4 else 0)
        rw [hf, bsumr, mul_sum, ← sum_lt (show nRt ≤ nS by unfold nS; omega)]; sc k hk; rw [if_neg (show ¬nF + m < nF by omega)]; split_ifs with c; swap; /-> k : ℕ;  hk : k < nS;  c : ¬k < nRt  ⊢ 0 = (y k) v * (v (nF + m) * 0) -/ simp
        --> k : ℕ;  hk : k < nS;  c : k < nRt
        --> ⊢ v (nF + m) * ((y k) v * (So (gm (nF + m))) ((Pq h) (gm k))) = (y k) v * (v (nF + m) * ((∑ g ∈ range 4, chi h g * Sbb (nF + m) k g) / 4))
        have sbb (g) : Sbb (nF + m) k g = So (bs (nF + m)) (R4.ρ g (bs k)) := So_K (cl_bs _) (cl_bs _) g
        simp only [sbb, bs_lt (show nF + m < nA by unfold nA; omega), bs_lt (c.trans_le (O.1.1.trans FA)), Pq_eq, map_smul, R4.P_eq, bsumr, smul_eq_mul]; /-> ⊢ v (nF + m) * ((y k) v * (1 / 4 * ∑ j ∈ range 4, chi h j * (So (gm (nF + m))) ((R4.ρ j) (gm k)))) = (y k) v * (v (nF + m) * ((∑ j ∈ range 4, chi h j * (So (gm (nF + m))) ((R4.ρ j) (gm k))) / 4)) -/ ring
      trans ∑ k ∈ range nS, y k v * ∑ j ∈ range (nA + lM), BX h j k * v j
      --> ⊢ … = ∑ k ∈ range nS, (y k) v * ∑ j ∈ range (nA + lM), BX h j k * v j
      · simp only [hy, sum_mul]; simp only [mul_sum, sum_mul]; rw [sum_comm_cycle]; sc k hk; sc i hi; sc j hj
        --> k : ℕ;  hk : k < nS;  i : ℕ;  hi : i < nA + lM;  j : ℕ;  hj : j < nA + lM
        --> ⊢ (v i * if son h k = 0 then 0 else Xm h i k * BX h j k) * v j = v i * Xm h i k * (BX h j k * v j)
        split_ifs with c; simp [Xm, c]; /-> c : ¬son h k = 0  ⊢ v i * (Xm h i k * BX h j k) * v j = v i * Xm h i k * (BX h j k * v j) -/ ring
      --> ⊢ ∑ k ∈ range nS, (y k) v * ∑ j ∈ range (nA + lM), BX h j k * v j = …
      rw [e, hs, hx, bsum, bsum, ← sum_sub_distrib, mul_sum, ← sum_add_distrib]; sc k hk
      --> k : ℕ;  hk : k < nS
      --> ⊢ … = 2 * ((y k) v * ∑ j ∈ range nA, v j * (Du (sm h k)) (eh h (nRt + j)) - (y k) v * ∑ j ∈ range nA, v j * if j < nF then 0 else if k < nRt then (∑ g ∈ range 4, chi h g * Sbb j k g) / 4 else 0) + (y k) v * ∑ j ∈ range nS, (y j) v * (Du (sm h k)) (sm h j)
      rw [← mul_sub, mul_left_comm, ← mul_add]; congr 1
      --> ⊢ ∑ j ∈ range (nA + lM), BX h j k * v j = 2 * (∑ j ∈ range nA, v j * (Du (sm h k)) (eh h (nRt + j)) - ∑ j ∈ range nA, v j * if j < nF then 0 else if k < nRt then (∑ g ∈ range 4, chi h g * Sbb j k g) / 4 else 0) + ∑ j ∈ range nS, (y j) v * (Du (sm h k)) (sm h j)
      simp only [BX, add_mul, sum_add_distrib]; congr 1
      --> ⊢ ∑ x ∈ range (nA + lM), (2 * if x < nA then DC h k x else 0) * v x = …
      · rw [← sum_sub_distrib, mul_sum, ← sum_lt (Nat.le_add_right nA lM)]; sc j hj; rw [DC, ds]; /-> j : ℕ;  hj : j < nA + lM  ⊢ (2 * if j < nA then (Du (sm h k)) (eh h (nRt + j)) - … else 0) * v j = if j < nA then 2 * (v j * (Du (sm h k)) (eh h (nRt + j)) - v j * if j < nF then 0 else if k < nRt then (∑ g ∈ range 4, chi h g * Sbb j k g) / 4 else 0) else 0 -/ split <;> ring
      --> ⊢ ∑ x ∈ range (nA + lM), (∑ l ∈ range nS, DSS h k l * Xm h x l) * v x = …
      · simp only [hy, sum_mul, dss]; rw [sum_comm]; /-> ⊢ ∑ y ∈ range nS, ∑ x ∈ range (nA + lM), (Du (sm h k)) (sm h y) * Xm h x y * v x = ∑ x ∈ range nS, ∑ i ∈ range (nA + lM), v i * Xm h i x * (Du (sm h k)) (sm h x) -/ scr
    have tr {n} (hn : n ≤ nA + lM) (K : ℕ → ℕ → ℝ) : ∑ i ∈ range (nA + lM), ∑ j ∈ range (nA + lM), v i * (if i < n then if j < n then K i j else 0 else 0) * v j = ∑ i ∈ range n, ∑ j ∈ range n, v i * K i j * v j := by
      simp only [mul_ite, ite_mul, mul_zero, zero_mul, sum_ite_irrel, sum_const_zero, sum_lt hn]
    have dg (n) (c : ℕ → ℝ) : ∑ i ∈ range n, ∑ j ∈ range n, v i * (dl i j * c i) * v j = ∑ i ∈ range n, v i * c i * v i := by sc i hi; /-> i : ℕ;  hi : i < n  ⊢ ∑ j ∈ range n, v i * (dl i j * c i) * v j = v i * c i * v i -/ simp [dl, hi]
    have q2 : ∑ i ∈ range nA, ∑ j ∈ range nA, v i * DB h (nRt + i) (nRt + j) * v j = Du x x := by rw [hx, bsum]; simp only [mul_sum, DB_eq G O hh]; /-> ⊢ ∑ x ∈ range nA, ∑ x_1 ∈ range nA, v x * (Du (eh h (nRt + x))) (eh h (nRt + x_1)) * v x_1 = ∑ x ∈ range nA, ∑ i ∈ range nA, v x * (v i * (Du (eh h (nRt + x))) (eh h (nRt + i))) -/ scr
    have q3 : ∑ i ∈ range nA, v i * icf i * v i = ∑ m ∈ range nD, v (nF + m) * icf (nF + m) * v (nF + m) := by
      rw [nA, sum_range_add, sum_eq_zero fun i hi => by simp [icf, mr hi], zero_add]
    have q4 : ∑ i ∈ range (nA + lM), ∑ j ∈ range (nA + lM), v i * (2 * if j < nA then 0 else dXy h i (j - nA)) * v j = 2 * ∑ a ∈ range lM, (∑ i ∈ range (nA + lM), v i * dXy h i a) * So (ph a) u := by
      rw [sum_comm, sum_range_add, sum_eq_zero fun i hi => by simp [mr hi], zero_add, mul_sum]; sc a ha
      --> a : ℕ;  ha : a < lM
      --> ⊢ ∑ x ∈ range (nA + lM), v x * (2 * if nA + a < nA then 0 else dXy h x (nA + a - nA)) * v (nA + a) = 2 * (… * (So (ph a)) u)
      simp only [if_neg (show ¬nA + a < nA by omega), Nat.add_sub_cancel_left, c2 a ha, sum_mul, mul_sum]; /-> ⊢ ∑ x ∈ range (nA + lM), v x * (2 * dXy h x a) * (So (ph a)) u = ∑ i ∈ range (nA + lM), 2 * (v i * dXy h i a * (So (ph a)) u) -/ scr
    have q5 : ∑ i ∈ range (nA + lM), v i * tiny * v i = tiny * ∑ i ∈ range (nA + lM), v i * v i := by rw [mul_sum]; /-> ⊢ ∑ i ∈ range (nA + lM), v i * tiny * v i = ∑ i ∈ range (nA + lM), tiny * (v i * v i) -/ scr
    simp only [Qm, mul_add, mul_sub, add_mul, sub_mul, sum_add_distrib, sum_sub_distrib, tr (Nat.le_add_right nA lM), tr (FA.trans (Nat.le_add_right nA lM)), dg] at Q
    simp only [map_add Du, map_add (Du _), LinearMap.add_apply, Prod.snd_add, map_add So, Du_comm x s] at A
    --> A : (Du x) x + (Du s) x + ((Du s) x + (Du s) s) + (Hb (u - f v)) (u - f v) - thet * (Tk (u - f v)) (u - f v) ≤ (Hb u) u + 2 * ((So x.2) u + (So s.2) u)
    simp only [oo, map_sub, LinearMap.sub_apply, mul_sub, sum_sub_distrib]; /-> ⊢ … ≤ … + (2 * ∑ x ∈ range nF, v x * (So (gm x)) u - 2 * ∑ x ∈ range nF, v x * (So (ta x)) u) + … -/ linarith
  let L (i : ℕ) : (ℕ → ℝ) →ₗ[ℝ] ℝ := if nF ≤ i ∧ i < nA then (-icf i) • LinearMap.proj i + So (gm i) ∘ₗ f else LinearMap.proj i
  have nAe : nA = nF + nD := rfl
  have L1 (v m) (hm : m < nD) : L (nF + m) v = -icf (nF + m) * v (nF + m) + So (gm (nF + m)) (f v) := by simp only [L]; rw [if_pos (by omega)]; /-> ⊢ (-icf (nF + m) • LinearMap.proj (nF + m) + So (gm (nF + m)) ∘ₗ f) v = … -/ rfl
  have L2 (v i) (hi : i < nF ∨ nA ≤ i) : L i v = v i := by simp only [L]; rw [if_neg (by omega)]; /-> ⊢ (LinearMap.proj i) v = v i -/ rfl
  have tp : 0 < tiny := by unfold tiny; /-> ⊢ 0 < 1 / 2 ^ 100 -/ positivity
  obtain ⟨v, hv⟩ := solve_of (nA + lM) L (fun v hv i hi => by
    --> v : ℕ → ℝ;  hv : ∀ i < nA + lM, (L i) v = 0;  i : ℕ;  hi : i < nA + lM  ⊢ v i = 0
    have := key 0 (zero_mem _) v (fun m hm => by rw [← L1 v m hm, hv _ (by omega), map_zero]) fun a ha => by rw [← L2 v _ (by omega), hv _ (by omega), map_zero]
    --> this : tiny * ∑ i ∈ range (nA + lM), v i * v i ≤ (Hb 0) 0 + 2 * ∑ a ∈ range lM, (So (eta a)) 0 * (So (ph a)) 0 + 2 * ∑ r ∈ range nF, v r * (So (oo r)) 0 + ∑ r ∈ range nF, ∑ s ∈ range nF, v r * Gam h r s * v s
    rw [sum_eq_zero (f := fun r => ∑ s ∈ range nF, v r * Gam h r s * v s) fun r hr => by have := mr hr; rw [← L2 v r (by omega), hv _ (by omega)]; simp] at this
    --> this : tiny * ∑ i ∈ range (nA + lM), v i * v i ≤ (Hb 0) 0 + 2 * ∑ a ∈ range lM, (So (eta a)) 0 * (So (ph a)) 0 + 2 * ∑ r ∈ range nF, v r * (So (oo r)) 0 + 0
    simp only [map_zero, mul_zero, sum_const_zero, add_zero] at this
    --> this : tiny * ∑ i ∈ range (nA + lM), v i * v i ≤ 0
    have s := single_le_sum (f := fun i => v i * v i) (fun _ _ => mul_self_nonneg _) (rm hi)
    --> s : v i * v i ≤ ∑ x ∈ range (nA + lM), v x * v x
    exact mul_self_eq_zero.1 (le_antisymm (s.trans (nonpos_of_mul_nonpos_right this tp)) (mul_self_nonneg _)))
    fun i => if i < nF then z i else if i < nA then So (gm i) u else So (ph (i - nA)) u
  --> v : ℕ → ℝ
  --> hv : ∀ i < nA + lM, (L i) v = if i < nF then z i else if i < nA then (So (gm i)) u else (So (ph (i - nA))) u
  have e (r) (hr : r < nF) : v r = z r := by rw [← L2 v r (by omega), hv _ (by omega), if_pos hr]
  refine ((mul_nonneg tp.le (sum_nonneg fun _ _ => mul_self_nonneg _)).trans (key u hu v (fun m hm => by rw [← L1 v m hm, hv _ (by omega), if_neg (by omega), if_pos (by omega)])
    fun a ha => by rw [← L2 v _ (by omega), hv _ (by omega), if_neg (by omega), if_neg (by omega), Nat.add_sub_cancel_left])).trans_eq ?_
  --> ⊢ … + 2 * ∑ r ∈ range nF, v r * (So (oo r)) u + ∑ r ∈ range nF, ∑ s ∈ range nF, v r * Gam h r s * v s = (Hb u) u + 2 * ∑ a ∈ range lM, (So (eta a)) u * (So (ph a)) u + … + …
  congr 1
  --> ⊢ (Hb u) u + 2 * ∑ a ∈ range lM, (So (eta a)) u * (So (ph a)) u + 2 * ∑ r ∈ range nF, v r * (So (oo r)) u = (Hb u) u + 2 * ∑ a ∈ range lM, (So (eta a)) u * (So (ph a)) u + 2 * ∑ r ∈ range nF, z r * (So (oo r)) u
  · congr 2; sc r hr; /-> r : ℕ;  hr : r < nF  ⊢ v r * (So (oo r)) u = z r * (So (oo r)) u -/ rw [e r hr]
  --> ⊢ ∑ r ∈ range nF, ∑ s ∈ range nF, v r * Gam h r s * v s = ∑ r ∈ range nF, ∑ s ∈ range nF, z r * Gam h r s * z s
  · sc r hr; sc s hs; /-> r : ℕ;  hr : r < nF;  s : ℕ;  hs : s < nF  ⊢ v r * Gam h r s * v s = z r * Gam h r s * z s -/ rw [e r hr, e s hs]
include G P F D O in
theorem one_body : OneBody := fun u z => by
  --> ⊢ 2 * ∑ a ∈ fam, (So (oA a)) u * z a - ∑ a ∈ fam, ∑ b ∈ fam, GF a b * (z a * z b) ≤ form₁ Vf u.f u.f + 2 * ∑ a ∈ range lM, (So (eta a)) u * (So (ph a)) u
  have lt (a) (ha : a ∈ fam) : fr a.1 a.2 < nF := by
    have := F.2.2.2.2.2.1 a.1 (mr (mem_product.1 ha).1); unfold fr; /-> this : tA a.1 < nF ∧ tB a.1 < nF  ⊢ (if a.2 < 4 then tA a.1 else tB a.1) < nF -/ split <;> tauto
  obtain ⟨w, hw⟩ : ∃ w : ℕ → ℕ → ℝ, ∀ h (f : ℕ → ℝ), ∑ r ∈ range nF, w h r * f r = ∑ a ∈ fam, -(z a * chi h (fg a.1 a.2)) * f (fr a.1 a.2) :=
    ⟨fun h r => ∑ a ∈ fam, dl (fr a.1 a.2) r * -(z a * chi h (fg a.1 a.2)), fun h f => by simp only [sum_mul, mul_assoc]; rw [sum_comm]; sc a ha; /-> h : ℕ;  f : ℕ → ℝ;  a : ℕ × ℕ;  ha : a ∈ fam  ⊢ ∑ x ∈ range nF, dl (fr a.1 a.2) x * (-(z a * chi h (fg a.1 a.2)) * f x) = -(z a * chi h (fg a.1 a.2)) * f (fr a.1 a.2) -/ exact sum_dl (lt a ha) _⟩
  have A := sum_nonneg fun h hh => sector G P D O (mr hh) (Pq_cov (mr hh) u) (w h)
  --> A : 0 ≤ ∑ i ∈ range 4, ((Hb ((Pq i) u)) ((Pq i) u) + 2 * ∑ a ∈ range lM, (So (eta a)) ((Pq i) u) * (So (ph a)) ((Pq i) u) + 2 * ∑ r ∈ range nF, w i r * (So (oo r)) ((Pq i) u) + ∑ r ∈ range nF, ∑ s ∈ range nF, w i r * Gam i r s * w i s)
  have su : ∑ h ∈ range 4, Pq h u = u := by simp only [Pq_eq, ← smul_sum, R4.sumP]; /-> ⊢ (1 / 4) • ↑4 • u = u -/ module
  have e1 := Hb_inv.diag (fun h hh => Pq_cov hh u) fun h hh => Pq_cov hh u
  --> e1 : (Hb (∑ h ∈ range 4, (Pq h) u)) (∑ h ∈ range 4, (Pq h) u) = ∑ h ∈ range 4, (Hb ((Pq h) u)) ((Pq h) u)
  rw [su] at e1
  --> e1 : (Hb u) u = ∑ h ∈ range 4, (Hb ((Pq h) u)) ((Pq h) u)
  have e2 : ∑ h ∈ range 4, ∑ a ∈ range lM, So (eta a) (Pq h u) * So (ph a) (Pq h u) = ∑ a ∈ range lM, So (eta a) u * So (ph a) u := by
    rw [sum_comm]; sc a ha
    --> a : ℕ;  ha : a < lM
    --> ⊢ ∑ x ∈ range 4, (So (eta a)) ((Pq x) u) * (So (ph a)) ((Pq x) u) = (So (eta a)) u * (So (ph a)) u
    rw [sum_eq_single_of_mem _ (rm (i4 a)) fun h hh ne => by rw [So_inv.orth (i4 a) (mr hh) (ph_cov G a) (Pq_cov (mr hh) u) ne.symm, mul_zero],
      So_comm, So_comm (ph a), So_Pq (i4 a) (ph_cov G a), So_Pq (i4 a) (ebc_eq G D O ha ▸ Pq_cov (i4 a) _), So_comm u, So_comm u]
  have e3 : ∑ h ∈ range 4, ∑ r ∈ range nF, w h r * So (oo r) (Pq h u) = -∑ a ∈ fam, So (oA a) u * z a := by
    simp only [hw]; rw [sum_comm, ← sum_neg_distrib]; sc a ha
    --> a : ℕ × ℕ;  ha : a ∈ fam
    --> ⊢ ∑ x ∈ range 4, -(z a * chi x (fg a.1 a.2)) * (So (oo (fr a.1 a.2))) ((Pq x) u) = -((So (oA a)) u * z a)
    conv_rhs => rw [← su, map_sum, sum_mul, ← sum_neg_distrib]
    --> ⊢ … = ∑ x ∈ range 4, -((So (oA a)) ((Pq x) u) * z a)
    sc h hh; rw [oA, So_inv.move (fg4 ..), Pq_cov hh u _ (fg4 ..), map_smul, smul_eq_mul]; /-> h : ℕ;  hh : h < 4  ⊢ -(z a * chi h (fg a.1 a.2)) * (So (oo (fr a.1 a.2))) ((Pq h) u) = -(chi h (fg a.1 a.2) * (So (oo (fr a.1 a.2))) ((Pq h) u) * z a) -/ ring
  have e4 : ∑ h ∈ range 4, ∑ r ∈ range nF, ∑ s ∈ range nF, w h r * Gam h r s * w h s = ∑ a ∈ fam, ∑ b ∈ fam, GF a b * (z a * z b) := by
    simp only [mul_assoc, mul_comm (Gam ..), ← mul_sum, hw]; simp only [mul_sum, GF, GM, sum_mul]; rw [← sum_comm_cycle]; sc a ha; sc b hb; sc h hh
    --> a : ℕ × ℕ;  ha : a ∈ fam;  b : ℕ × ℕ;  hb : b ∈ fam;  h : ℕ;  hh : h < 4
    --> ⊢ -(z a * chi h (fg a.1 a.2)) * (-(z b * chi h (fg b.1 b.2)) * Gam h (fr a.1 a.2) (fr b.1 b.2)) = chi h (xr (fg a.1 a.2) (fg b.1 b.2)) * Gam h (fr a.1 a.2) (fr b.1 b.2) * (z a * z b)
    rw [g4.chi hh (fg4 ..) (fg4 ..)]; /-> ⊢ … = chi h (fg a.1 a.2) * chi h (fg b.1 b.2) * Gam h (fr a.1 a.2) (fr b.1 b.2) * (z a * z b) -/ ring
  simp only [sum_add_distrib, ← mul_sum _ _ (2:ℝ)] at A; /-> A : 0 ≤ ∑ x ∈ range 4, (Hb ((Pq x) u)) ((Pq x) u) + 2 * ∑ i ∈ range 4, … + 2 * ∑ i ∈ range 4, … + ∑ x ∈ range 4, ∑ r ∈ range nF, ∑ s ∈ range nF, w x r * Gam x r s * w x s -/ linarith [Hb_le P u]
end X
end
end

-- Module Up
def Up.Facts : Prop :=
  (((Numerics.«uM») ≤ (Numerics.«nP»)) ∧ ((12 : ℕ) ≤ (Numerics.«uM»))) ∧
  (∀ «h» : ℕ, «h» < (4 : ℕ) → (∀ «i» : ℕ, «i» < (Numerics.«umo» «h») → ((0 : ℝ) < (Numerics.«uW» «h» «i» «i»)))) ∧
  (∀ «a» : ℕ, «a» < (Numerics.«uM») → (((Numerics.«uok» «a») < (Numerics.«umo» (Numerics.«uir» «a»))) ∧ (∀ «b» : ℕ, «b» < (Numerics.«uM») → ((«a» = «b») ∨ (((Numerics.«uir» «a») ≠ (Numerics.«uir» «b»)) ∨ ((Numerics.«uok» «a») ≠ (Numerics.«uok» «b»))))))) ∧
  (∀ «a» : ℕ, «a» < Numerics.«uN» → (∀ «b» : ℕ, «b» < Numerics.«uN» → (∀ «i» : ℕ, «i» < (24 : ℕ) → (∀ «j» : ℕ, «j» < (24 : ℕ) → (((Numerics.«uy» «a» «b») = (Numerics.«uy» «i» «j»)) ∨ ((Numerics.«ut» «a» «b» «i» «j») = (0 : ℝ))))))) ∧
  ((0 : ℝ) < Numerics.«unr») ∧
  True
section
noncomputable section
namespace X.U
open Finset Numerics QM QM.CI
def qa (p : ℕ) : Module.End ℝ CI.Vec := if p < 24 then cre p else ann p
def qc (p : ℕ) : Module.End ℝ CI.Vec := if p < 24 then ann p else cre p
theorem qac (p q x) : qa p (qc q x) = dl p q • x - qc q (qa p x) := by
  unfold qa qc dl; /-> ⊢ (if p < 24 then cre p else ann p) ((if q < 24 then ann q else cre q) x) = (if p = q then 1 else 0) • x - (if q < 24 then ann q else cre q) ((if p < 24 then cre p else ann p) x) -/ split_ifs <;> first | omega | (simp [ann_cre, *, eq_comm (a := q)]; done) | (rw [cre_cre]; simp) | (rw [ann_ann]; simp)
theorem qaa (p q x) : qa p (qa q x) = -qa q (qa p x) := by
  unfold qa; /-> ⊢ (if p < 24 then cre p else ann p) ((if q < 24 then cre q else ann q) x) = -(if q < 24 then cre q else ann q) ((if p < 24 then cre p else ann p) x) -/ split_ifs <;> first | exact cre_cre .. | exact ann_ann .. | (rw [ann_cre, if_neg (by omega)]; simp)
theorem qcc (p q x) : qc p (qc q x) = -qc q (qc p x) := by
  unfold qc; /-> ⊢ (if p < 24 then ann p else cre p) ((if q < 24 then ann q else cre q) x) = -(if q < 24 then ann q else cre q) ((if p < 24 then ann p else cre p) x) -/ split_ifs <;> first | exact cre_cre .. | exact ann_ann .. | (rw [ann_cre, if_neg (by omega)]; simp)
theorem adj {p} (h : p < uN) (x y) : dot uN (qc p x) y = dot uN x (qa p y) := by
  unfold qa qc; split; rw [dot_comm, ← dot_cre h, dot_comm]; /-> h✝ : ¬p < 24  ⊢ ((dot uN) ((cre p) x)) y = ((dot uN) x) ((ann p) y) -/ exact dot_cre h ..
theorem adj' {p} (h : p < uN) (x y) : dot uN y (qc p x) = dot uN (qa p y) x := by rw [dot_comm, adj h, dot_comm]
def Om : CI.Vec := basis (range 24)
theorem qOm (p) : qa p Om = 0 := by unfold qa Om; /-> ⊢ (if p < 24 then cre p else ann p) (basis (range 24)) = 0 -/ split <;> simp [cre_basis, ann_basis, *]
def Gr (s : Finset ℕ) (x : CI.Vec) (n : ℝ) : Prop := ∑ p ∈ s, qc p (qa p x) = n • x
theorem Gr.a {s x n} (h : Gr s x n) (p) : Gr s (qa p x) (n - if p ∈ s then 1 else 0) := by
  have := congrArg (qa p) h
  --> this : (qa p) (∑ p ∈ s, (qc p) ((qa p) x)) = (qa p) (n • x)
  simp only [map_sum, qac, qaa p, map_neg, sub_neg_eq_add, sum_add_distrib, map_smul] at this
  --> this : ∑ x_1 ∈ s, dl p x_1 • (qa x_1) x + ∑ x_1 ∈ s, (qc x_1) ((qa x_1) ((qa p) x)) = n • (qa p) x
  rw [Gr, sub_smul, ← this]; /-> ⊢ ∑ p_1 ∈ s, (qc p_1) ((qa p_1) ((qa p) x)) = ∑ x_1 ∈ s, dl p x_1 • (qa x_1) x + ∑ x_1 ∈ s, (qc x_1) ((qa x_1) ((qa p) x)) - (if p ∈ s then 1 else 0) • (qa p) x -/ simp [dl, ite_smul]
theorem Gr.c {s x n} (h : Gr s x n) (p) : Gr s (qc p x) (n + if p ∈ s then 1 else 0) := by
  have := congrArg (qc p) h
  --> this : (qc p) (∑ p ∈ s, (qc p) ((qa p) x)) = (qc p) (n • x)
  simp only [map_sum, qcc p, map_smul] at this
  --> this : ∑ x_1 ∈ s, -(qc x_1) ((qc p) ((qa x_1) x)) = n • (qc p) x
  rw [Gr, add_smul, ← this]; simp [qac, dl, ite_smul, apply_ite (qc _)]; /-> ⊢ (if p ∈ s then (qc p) x else 0) - ∑ x_1 ∈ s, (qc x_1) ((qc p) ((qa x_1) x)) = -∑ x_1 ∈ s, (qc x_1) ((qc p) ((qa x_1) x)) + if p ∈ s then (qc p) x else 0 -/ abel
theorem Gr.ex {s x n} (h : Gr s x n) (l : ∀ p ∈ s, p < uN) (y) : ∑ p ∈ s, dot uN (qa p x) (qa p y) = n * dot uN x y := by
  have := congrArg (dot uN · y) h
  --> this : ((dot uN) (∑ p ∈ s, (qc p) ((qa p) x))) y = ((dot uN) (n • x)) y
  simp only [map_sum, map_smul, LinearMap.sum_apply, LinearMap.smul_apply] at this
  --> this : ∑ d ∈ s, ((dot uN) ((qc d) ((qa d) x))) y = n • ((dot uN) x) y
  exact (scong fun p hp => (adj (l p hp) ..).symm).trans this
theorem Gr.orth {s x n y m} (h : Gr s x n) (k : Gr s y m) (l : ∀ p ∈ s, p < uN) (ne : n ≠ m) : dot uN x y = 0 := by
  have a := h.ex l y; have b := k.ex l x
  --> a : ∑ p ∈ s, ((dot uN) ((qa p) x)) ((qa p) y) = n * ((dot uN) x) y
  --> b : ∑ p ∈ s, ((dot uN) ((qa p) y)) ((qa p) x) = m * ((dot uN) y) x
  rw [scong fun _ _ => dot_comm .., a, dot_comm y] at b; /-> b : n * ((dot uN) x) y = m * ((dot uN) x) y -/ exact (mul_eq_mul_right_iff.1 b).resolve_left ne
def vs : Finset ℕ := Ico 24 uN
def TT : CI.Vec := ∑ a ∈ vs, ∑ b ∈ vs, ∑ i ∈ range 24, ∑ j ∈ range 24, uu i j a b • qc a (qc i (qc b (qc j Om)))
theorem mvs {a} : a ∈ vs ↔ 24 ≤ a ∧ a < uN := mem_Ico
theorem grO (s) : Gr s Om 0 := by simp [Gr, qOm]
theorem grT {s} (h : s = vs ∨ s = range 24) : Gr s TT 2 := by
  have S {t : Finset ℕ} {f : ℕ → CI.Vec} (h : ∀ a ∈ t, Gr s (f a) 2) : Gr s (∑ a ∈ t, f a) 2 := by
    simp only [Gr, map_sum, smul_sum]; rw [sum_comm]; /-> ⊢ ∑ y ∈ t, ∑ x ∈ s, (qc x) ((qa x) (f y)) = ∑ x ∈ t, 2 • f x -/ exact sum_congr rfl h
  refine S fun a ha => S fun b hb => S fun i hi => S fun j hj => ?_
  --> a : ℕ;  ha : a ∈ vs;  b : ℕ;  hb : b ∈ vs;  i : ℕ;  hi : i ∈ range 24;  j : ℕ;  hj : j ∈ range 24
  --> ⊢ Gr s (uu i j a b • (qc a) ((qc i) ((qc b) ((qc j) Om)))) 2
  have := ((((grO s).c j).c b).c i).c a
  --> this : Gr s ((qc a) ((qc i) ((qc b) ((qc j) Om)))) ((((0 + if j ∈ s then 1 else 0) + if b ∈ s then 1 else 0) + if i ∈ s then 1 else 0) + if a ∈ s then 1 else 0)
  simp only [Gr, map_smul, ← smul_sum]; rw [this, smul_comm]; congr 1
  --> ⊢ ((((0 + if j ∈ s then 1 else 0) + if b ∈ s then 1 else 0) + if i ∈ s then 1 else 0) + if a ∈ s then 1 else 0) = 2
  simp only [mvs, mem_range] at ha hb hi hj; /-> ha : 24 ≤ a ∧ a < uN;  hb : 24 ≤ b ∧ b < uN;  hi : i < 24;  hj : j < 24 -/ rcases h with rfl | rfl <;> simp only [mvs, mem_range] <;> split_ifs <;> first | omega | norm_num
theorem amp {a b i j} (ha : a ∈ vs) (hb : b ∈ vs) (hi : i < 24) (hj : j < 24) : qa j (qa i (qa b (qa a TT))) = -ut a b i j • Om := by
  simp only [TT, map_sum, map_smul]
  --> ⊢ ∑ x ∈ vs, ∑ x_1 ∈ vs, ∑ x_2 ∈ range 24, ∑ x_3 ∈ range 24, uu x_2 x_3 x x_1 • (qa j) ((qa i) ((qa b) ((qa a) ((qc x) ((qc x_2) ((qc x_1) ((qc x_3) Om))))))) = -ut a b i j • Om
  trans ∑ c ∈ vs, ∑ d ∈ vs, ∑ k ∈ range 24, ∑ l ∈ range 24, (-(dl a c * (dl b d * (dl i k * (dl j l * uu k l c d))) - dl a c * (dl b d * (dl j k * (dl i l * uu k l c d))) - dl b c * (dl a d * (dl i k * (dl j l * uu k l c d))) + dl b c * (dl a d * (dl j k * (dl i l * uu k l c d))))) • Om
  --> ⊢ … = ∑ c ∈ vs, ∑ d ∈ vs, ∑ k ∈ range 24, ∑ l ∈ range 24, -(dl a c * (dl b d * (dl i k * (dl j l * uu k l c d))) - dl a c * (dl b d * (dl j k * (dl i l * uu k l c d))) - dl b c * (dl a d * (dl i k * (dl j l * uu k l c d))) + dl b c * (dl a d * (dl j k * (dl i l * uu k l c d)))) • Om
  · sc c hc; sc d hd; sc k hk; sc l hl
    --> c : ℕ;  hc : c ∈ vs;  d : ℕ;  hd : d ∈ vs;  k : ℕ;  hk : k < 24;  l : ℕ;  hl : l < 24
    --> ⊢ uu k l c d • (qa j) ((qa i) ((qa b) ((qa a) ((qc c) ((qc k) ((qc d) ((qc l) Om))))))) = …
    have z {a i} (h : a ∈ vs) (k : i < 24) : dl a i = 0 ∧ dl i a = 0 := by rw [mvs] at h; /-> h : 24 ≤ a ∧ a < uN -/ exact ⟨if_neg (by omega), if_neg (by omega)⟩
    simp only [qac, map_sub, map_smul, qOm, map_zero, z ha hk, z ha hl, z hb hk, z hb hl, z hc hi, z hc hj, z hd hi, z hd hj]; module
  --> ⊢ ∑ c ∈ vs, ∑ d ∈ vs, ∑ k ∈ range 24, ∑ l ∈ range 24, -(dl a c * (dl b d * (dl i k * (dl j l * uu k l c d))) - dl a c * (dl b d * (dl j k * (dl i l * uu k l c d))) - dl b c * (dl a d * (dl i k * (dl j l * uu k l c d))) + dl b c * (dl a d * (dl j k * (dl i l * uu k l c d)))) • Om = -ut a b i j • Om
  · simp only [← sum_smul]; congr 1
    --> ⊢ ∑ i_1 ∈ vs, ∑ i_2 ∈ vs, ∑ i_3 ∈ range 24, ∑ i_4 ∈ range 24, -(dl a i_1 * (dl b i_2 * (dl i i_3 * (dl j i_4 * uu i_3 i_4 i_1 i_2))) - dl a i_1 * (dl b i_2 * (dl j i_3 * (dl i i_4 * uu i_3 i_4 i_1 i_2))) - dl b i_1 * (dl a i_2 * (dl i i_3 * (dl j i_4 * uu i_3 i_4 i_1 i_2))) + dl b i_1 * (dl a i_2 * (dl j i_3 * (dl i i_4 * uu i_3 i_4 i_1 i_2)))) = -ut a b i j
    simp only [ut, dl, boole_mul, sum_neg_distrib, sum_add_distrib, sum_sub_distrib, sum_ite_irrel, sum_const_zero, sum_ite_eq, ha, hb, rm hi, rm hj, if_true]
theorem half (n : ℕ) (f : ℕ → ℕ → ℝ) (sy : ∀ i j, f i j = f j i) (d : ∀ i, f i i = 0) : ∑ i ∈ range n, ∑ j ∈ range n, f i j = 2 * ∑ i ∈ range n, ∑ j ∈ range i, f i j := …  -- left out, as it's much like another proof
theorem svs (f : ℕ → ℝ) : ∑ a ∈ vs, f a = ∑ a ∈ range uv, f (24 + a) := sum_Ico_eq_sum_range ..
theorem lv : ∀ p ∈ vs, p < uN := fun _ h => (mvs.1 h).2
theorem nv {i} (h : i < 24) : i ∉ vs := by rw [mvs]; /-> ⊢ ¬(24 ≤ i ∧ i < uN) -/ omega
theorem no {a} (h : a ∈ vs) : a ∉ range 24 := by rw [mvs] at h; simp [h.1]
variable (F : Up.Facts)
include F
theorem lo : ∀ p ∈ range 24, p < uN := fun _ h => by have := F.1.2; have := mr h; unfold uN; /-> this✝ : 12 ≤ uM;  this : x✝ < 24  ⊢ x✝ < 2 * uM -/ omega
theorem OO : dot uN Om Om = 1 := by rw [Om, dot_basis fun p h => rm (lo F p h)]; /-> ⊢ basis (range 24) (range 24) = 1 -/ simp [basis]
theorem amp2 {a b c d i j k l} (ha : a ∈ vs) (hb : b ∈ vs) (hc : c ∈ vs) (hd : d ∈ vs) (hi : i < 24) (hj : j < 24) (hk : k < 24) (hl : l < 24) :
    dot uN (qa j (qa i (qa b (qa a TT)))) (qa l (qa k (qa d (qa c TT)))) = ut a b i j * ut c d k l := by
  rw [amp ha hb hi hj, amp hc hd hk hl]; simp only [map_smul, LinearMap.smul_apply, OO F, smul_eq_mul]; /-> ⊢ -ut c d k l * (-ut a b i j * 1) = ut a b i j * ut c d k l -/ ring
theorem msk {a b i j} (ha : a ∈ vs) (hb : b ∈ vs) (hi : i < 24) (hj : j < 24) (x : ℝ) : ut a b i j * x = if uy a b = uy i j then ut a b i j * x else 0 := by
  rcases F.2.2.2.1 a (lv a ha) b (lv b hb) i hi j hj with h | h <;> simp [h]
omit F in
theorem av {a} (h : a < uv) : 24 + a ∈ vs := by unfold uv at h; rw [mvs]; /-> h : a < uN - 24  ⊢ 24 ≤ 24 + a ∧ 24 + a < uN -/ omega
theorem Dv {a b c d} (ha : a ∈ vs) (hb : b ∈ vs) (hc : c ∈ vs) (hd : d ∈ vs) : dot uN (qa b (qa a TT)) (qa d (qa c TT)) = uDv a b c d := by
  have g := ((grT (.inr rfl)).a a).a b
  --> g : Gr (range 24) ((qa b) ((qa a) TT)) ((2 - if a ∈ range 24 then 1 else 0) - if b ∈ range 24 then 1 else 0)
  have := g.ex (lo F) (qa d (qa c TT))
  --> this : ∑ p ∈ range 24, ((dot uN) ((qa p) ((qa b) ((qa a) TT)))) ((qa p) ((qa d) ((qa c) TT))) = ((2 - if a ∈ range 24 then 1 else 0) - if b ∈ range 24 then 1 else 0) * ((dot uN) ((qa b) ((qa a) TT))) ((qa d) ((qa c) TT))
  rw [scong (g := fun i => ∑ j ∈ range 24, ut a b i j * ut c d i j) fun i hi => by
    --> i : ℕ;  hi : i ∈ range 24
    --> ⊢ ((dot uN) ((qa i) ((qa b) ((qa a) TT)))) ((qa i) ((qa d) ((qa c) TT))) = ∑ j ∈ range 24, ut a b i j * ut c d i j
    rw [← scong fun j hj => amp2 F ha hb hc hd (mr hi) (mr hj) (mr hi) (mr hj), (g.a i).ex (lo F), if_neg (no ha), if_neg (no hb), if_pos hi]; /-> ⊢ … = (2 - 0 - 0 - 1) * ((dot uN) ((qa i) ((qa b) ((qa a) TT)))) ((qa i) ((qa d) ((qa c) TT))) -/ ring,
    half _ _ (by intros; simp only [ut]; ring) (by intros; simp only [ut]; ring), if_neg (no ha), if_neg (no hb),
    scong fun i hi => scong fun j hj => msk F ha hb (mr hi) ((mr hj).trans (mr hi)) _] at this
  --> this : (2 * ∑ i ∈ range 24, ∑ i_1 ∈ range i, if uy a b = uy i i_1 then ut a b i i_1 * ut c d i i_1 else 0) = (2 - 0 - 0) * …
  simp only [uDv]; /-> ⊢ … = ∑ i ∈ range 24, ∑ j ∈ range i, if uy a b = uy i j then ut a b i j * ut c d i j else 0 -/ linarith
theorem Do {i j k l} (hi : i < 24) (hj : j < 24) (hk : k < 24) (hl : l < 24) : dot uN (qa j (qa i TT)) (qa l (qa k TT)) = uDo i j k l := by
  have g := ((grT (.inl rfl)).a i).a j
  --> g : Gr vs ((qa j) ((qa i) TT)) ((2 - if i ∈ vs then 1 else 0) - if j ∈ vs then 1 else 0)
  have := g.ex lv (qa l (qa k TT))
  --> this : ∑ p ∈ vs, ((dot uN) ((qa p) ((qa j) ((qa i) TT)))) ((qa p) ((qa l) ((qa k) TT))) = ((2 - if i ∈ vs then 1 else 0) - if j ∈ vs then 1 else 0) * ((dot uN) ((qa j) ((qa i) TT))) ((qa l) ((qa k) TT))
  have m (a b i j x) : qa j (qa i (qa b (qa a x))) = qa b (qa a (qa j (qa i x))) := by simp only [qaa i a, qaa i b, qaa j a, qaa j b, map_neg, neg_neg]
  rw [scong (g := fun a => ∑ b ∈ vs, ut a b i j * ut a b k l) fun a ha => by
    --> a : ℕ;  ha : a ∈ vs
    --> ⊢ ((dot uN) ((qa a) ((qa j) ((qa i) TT)))) ((qa a) ((qa l) ((qa k) TT))) = ∑ b ∈ vs, ut a b i j * ut a b k l
    rw [← scong fun b hb => amp2 F ha hb ha hb hi hj hk hl, scong fun b _ => by rw [m a b i j, m a b k l], (g.a a).ex lv, if_neg (nv hi), if_neg (nv hj), if_pos ha]; ring] at this
  --> this : ∑ i_1 ∈ vs, ∑ b ∈ vs, ut i_1 b i j * ut i_1 b k l = …
  simp only [svs] at this
  --> this : ∑ a ∈ range uv, ∑ a_1 ∈ range uv, ut (24 + a) (24 + a_1) i j * ut (24 + a) (24 + a_1) k l = …
  rw [half _ _ (by intros; simp only [ut]; ring) (by intros; simp only [ut]; ring), if_neg (nv hi), if_neg (nv hj),
    scong fun a ha => scong fun b hb => msk F (av (mr ha)) (av ((mr hb).trans (mr ha))) hi hj _] at this
  --> this : (2 * ∑ i_1 ∈ range uv, ∑ i_2 ∈ range i_1, if uy (24 + i_1) (24 + i_2) = uy i j then ut (24 + i_1) (24 + i_2) i j * ut (24 + i_1) (24 + i_2) k l else 0) = (2 - 0 - 0) * …
  unfold uDo; by_cases e : uy i j = uy k l
  --> e : uy i j = uy k l
  --> ⊢ … = if uy i j = uy k l then ∑ a ∈ range uv, ∑ b ∈ range a, if uy (24 + a) (24 + b) = uy i j then ut (24 + a) (24 + b) i j * ut (24 + a) (24 + b) k l else 0 else 0
  · rw [if_pos e]; /-> ⊢ ((dot uN) ((qa j) ((qa i) TT))) ((qa l) ((qa k) TT)) = ∑ a ∈ range uv, ∑ b ∈ range a, if uy (24 + a) (24 + b) = uy i j then ut (24 + a) (24 + b) i j * ut (24 + a) (24 + b) k l else 0 -/ linarith
  --> e : ¬uy i j = uy k l
  --> ⊢ … = if uy i j = uy k l then ∑ a ∈ range uv, ∑ b ∈ range a, if uy (24 + a) (24 + b) = uy i j then ut (24 + a) (24 + b) i j * ut (24 + a) (24 + b) k l else 0 else 0
  rw [sum_eq_zero fun a ha => sum_eq_zero fun b hb => ite_eq_right_iff.2 fun c => by
    --> a : ℕ;  ha : a ∈ range uv;  b : ℕ;  hb : b ∈ range a;  c : uy (24 + a) (24 + b) = uy i j
    --> ⊢ ut (24 + a) (24 + b) i j * ut (24 + a) (24 + b) k l = 0
    rw [mul_comm, msk F (av (mr ha)) (av ((mr hb).trans (mr ha))) hk hl, c, if_neg e]] at this
  --> this : 2 * 0 = (2 - 0 - 0) * ((dot uN) ((qa j) ((qa i) TT))) ((qa l) ((qa k) TT))
  rw [if_neg e]; /-> ⊢ ((dot uN) ((qa j) ((qa i) TT))) ((qa l) ((qa k) TT)) = 0 -/ linarith
theorem Dm {a b i j} (ha : a ∈ vs) (hb : b ∈ vs) (hi : i < 24) (hj : j < 24) : dot uN (qa i (qa a TT)) (qa j (qa b TT)) = uDm a i b j := by
  have := (((grT (.inl rfl)).a a).a i).ex lv (qa j (qa b TT))
  --> this : ∑ p ∈ vs, ((dot uN) ((qa p) ((qa i) ((qa a) TT)))) ((qa p) ((qa j) ((qa b) TT))) = ((2 - if a ∈ vs then 1 else 0) - if i ∈ vs then 1 else 0) * ((dot uN) ((qa i) ((qa a) TT))) ((qa j) ((qa b) TT))
  rw [scong (g := fun c => ∑ k ∈ range 24, ut a c i k * ut b c j k) fun c hc => by
    --> c : ℕ;  hc : c ∈ vs
    --> ⊢ ((dot uN) ((qa c) ((qa i) ((qa a) TT)))) ((qa c) ((qa j) ((qa b) TT))) = ∑ k ∈ range 24, ut a c i k * ut b c j k
    rw [← scong fun k hk => amp2 F ha hc hb hc hi (mr hk) hj (mr hk), ((((grT (.inr rfl)).a a).a c).a i).ex (lo F), if_neg (no ha), if_neg (no hc), if_pos (rm hi), qaa c i, qaa c j]; simp; /-> ⊢ ((dot uN) ((qa i) ((qa c) ((qa a) TT)))) ((qa j) ((qa c) ((qa b) TT))) = (2 - 1) * ((dot uN) ((qa i) ((qa c) ((qa a) TT)))) ((qa j) ((qa c) ((qa b) TT))) -/ ring,
    svs, if_pos ha, if_neg (nv hi), scong fun c hc => scong fun k hk => msk F ha (av (mr hc)) hi (mr hk) _] at this
  --> this : (∑ i_1 ∈ range uv, ∑ i_2 ∈ range 24, if uy a (24 + i_1) = uy i i_2 then ut a (24 + i_1) i i_2 * ut b (24 + i_1) j i_2 else 0) = (2 - 1 - 0) * …
  unfold uDm; /-> ⊢ … = ∑ c ∈ range uv, ∑ k ∈ range 24, if uy a (24 + c) = uy i k then ut a (24 + c) i k * ut b (24 + c) j k else 0 -/ linarith
theorem gv {a b} (ha : a ∈ vs) (hb : b ∈ vs) : dot uN (qa a TT) (qa b TT) = ugv a b := by
  have := ((grT (.inl rfl)).a a).ex lv (qa b TT)
  --> this : ∑ p ∈ vs, ((dot uN) ((qa p) ((qa a) TT))) ((qa p) ((qa b) TT)) = (2 - if a ∈ vs then 1 else 0) * ((dot uN) ((qa a) TT)) ((qa b) TT)
  rw [scong fun c hc => Dv F ha hc hb hc, svs, if_pos ha] at this; unfold ugv; /-> this : ∑ a_1 ∈ range uv, uDv a (24 + a_1) b (24 + a_1) = (2 - 1) * ((dot uN) ((qa a) TT)) ((qa b) TT)  ⊢ ((dot uN) ((qa a) TT)) ((qa b) TT) = ∑ c ∈ range uv, uDv a (24 + c) b (24 + c) -/ linarith
theorem go {i j} (hi : i < 24) (hj : j < 24) : dot uN (qa i TT) (qa j TT) = ugo i j := by
  have := ((grT (.inr rfl)).a i).ex (lo F) (qa j TT)
  --> this : ∑ p ∈ range 24, ((dot uN) ((qa p) ((qa i) TT))) ((qa p) ((qa j) TT)) = (2 - if i ∈ range 24 then 1 else 0) * ((dot uN) ((qa i) TT)) ((qa j) TT)
  rw [scong fun k hk => Do F hi (mr hk) hj (mr hk), if_pos (rm hi)] at this; unfold ugo; /-> this : ∑ i_1 ∈ range 24, uDo i i_1 j i_1 = (2 - 1) * ((dot uN) ((qa i) TT)) ((qa j) TT)  ⊢ ((dot uN) ((qa i) TT)) ((qa j) TT) = ∑ k ∈ range 24, uDo i k j k -/ linarith
omit F in
def VV : CI.Vec := Om + TT
omit F in
theorem qV (p) : qa p VV = qa p TT := by simp [VV, qOm]
theorem VO : dot uN VV Om = 1 := by simp [VV, OO F, (grT (.inl rfl)).orth (grO _) lv two_ne_zero]
theorem nr : dot uN VV VV = unr := by
  have := (grT (.inr rfl)).ex (lo F) TT
  --> this : ∑ p ∈ range 24, ((dot uN) ((qa p) TT)) ((qa p) TT) = 2 * ((dot uN) TT) TT
  rw [scong fun k hk => go F (mr hk) (mr hk)] at this
  --> this : ∑ i ∈ range 24, ugo i i = 2 * ((dot uN) TT) TT
  simp [VV, unr, this, OO F, (grT (.inl rfl)).orth (grO _) lv two_ne_zero, (grO _).orth (grT (.inl rfl)) lv two_ne_zero.symm]
omit F in
theorem Gr.n {x n p} (h : Gr vs x n) (l : p < uN) : Gr vs (ann p x) (n - if p < 24 then 0 else 1) := by
  by_cases c : p < 24
  --> c : p < 24
  · simpa [qc, c, nv c] using h.c p
  --> c : ¬p < 24
  · simpa [qa, c, mvs.2 ⟨not_lt.1 c, l⟩] using h.a p
omit F in
theorem cls {p} (l : p < uN) : (p < 24 ∧ ann p = qc p) ∨ (¬p < 24 ∧ p ∈ vs ∧ ann p = qa p) := by
  by_cases c : p < 24 <;> simp [qa, qc, c, mvs, l]; /-> c : ¬p < 24  ⊢ 24 ≤ p -/ omega
theorem r1 {p q} (hp : p < uN) (hq : q < uN) : dot uN (ann p VV) (ann q VV) = ug1 p q := by
  have z (h : ¬(p < 24 ↔ q < 24)) : dot uN (ann p VV) (ann q VV) = 0 := by
    have k {x y n m} (a : Gr vs x n) (b : Gr vs y m) := (a.n hp).orth (b.n hq) lv
    --> k : ∀ {x y : Vec} {n m : ℝ}, Gr vs x n → Gr vs y m → ((n - if p < 24 then 0 else 1) ≠ m - if q < 24 then 0 else 1) → ((dot uN) ((ann p) x)) ((ann q) y) = 0
    have o := grO vs; have t := grT (.inl rfl)
    --> o : Gr vs Om 0;  t : Gr vs TT 2
    simp only [VV, map_add, LinearMap.add_apply]; rw [k o o, k o t, k t o, k t t]; /-> ⊢ 0 + 0 + (0 + 0) = 0 -/ simp
    --> ⊢ (2 - if p < 24 then 0 else 1) ≠ 2 - if q < 24 then 0 else 1
    all_goals (split_ifs <;> first | omega | norm_num)
  rcases cls hp with ⟨a, e⟩ | ⟨a, a', e⟩ <;> rcases cls hq with ⟨b, f⟩ | ⟨b, b', f⟩ <;> simp only [ug1, a, b, if_true, if_false]
  --> a : p < 24;  e : ann p = qc p;  b : q < 24;  f : ann q = qc q
  --> ⊢ ((dot uN) ((ann p) VV)) ((ann q) VV) = dl p q * unr - ugo q p
  · simp [e, f, adj hp, qac, adj' hq, qV, go F b a, nr F]
  --> a : p < 24;  e : ann p = qc p;  b : ¬q < 24;  b' : q ∈ vs;  f : ann q = qa q
  --> ⊢ ((dot uN) ((ann p) VV)) ((ann q) VV) = 0
  · exact z (by omega)
  --> a : ¬p < 24;  a' : p ∈ vs;  e : ann p = qa p;  b : q < 24;  f : ann q = qc q
  --> ⊢ ((dot uN) ((ann p) VV)) ((ann q) VV) = 0
  · exact z (by omega)
  --> a : ¬p < 24;  a' : p ∈ vs;  e : ann p = qa p;  b : ¬q < 24;  b' : q ∈ vs;  f : ann q = qa q
  --> ⊢ ((dot uN) ((ann p) VV)) ((ann q) VV) = ugv p q
  · simp only [e, f, qV, gv F a' b']
theorem r2 {p r q s} (hp : p < uN) (hq : q < uN) (pr : r ≤ p) (qs : s ≤ q) : dot uN (ann r (ann p VV)) (ann s (ann q VV)) = uG0 p r q s := by
  have hr : r < uN := by omega
  have hs : s < uN := by omega
  have z (h : ¬((p < 24 ↔ q < 24) ↔ (r < 24 ↔ s < 24))) : dot uN (ann r (ann p VV)) (ann s (ann q VV)) = 0 := by
    have k {x y n m} (a : Gr vs x n) (b : Gr vs y m) := ((a.n hp).n hr).orth ((b.n hq).n hs) lv
    --> k : ∀ {x y : Vec} {n m : ℝ}, Gr vs x n → Gr vs y m → (((n - if p < 24 then 0 else 1) - if r < 24 then 0 else 1) ≠ (m - if q < 24 then 0 else 1) - if s < 24 then 0 else 1) → ((dot uN) ((ann r) ((ann p) x))) ((ann s) ((ann q) y)) = 0
    have o := grO vs; have t := grT (.inl rfl)
    --> o : Gr vs Om 0;  t : Gr vs TT 2
    simp only [VV, map_add, LinearMap.add_apply]; rw [k o o, k o t, k t o, k t t]; simp
    --> ⊢ ((2 - if p < 24 then 0 else 1) - if r < 24 then 0 else 1) ≠ (2 - if q < 24 then 0 else 1) - if s < 24 then 0 else 1
    all_goals (split_ifs <;> first | omega | norm_num)
  have C {p r} (hp : p < uN) (h : r ≤ p) : (p < 24 ∧ r < 24 ∧ ann p = qc p ∧ ann r = qc r) ∨ (¬p < 24 ∧ r < 24 ∧ p ∈ vs ∧ ann p = qa p ∧ ann r = qc r) ∨ (¬p < 24 ∧ ¬r < 24 ∧ p ∈ vs ∧ r ∈ vs ∧ ann p = qa p ∧ ann r = qa r) := by
    have a := cls hp; have b := cls (h.trans_lt hp); have : p < 24 → r < 24 := by omega
    --> a : p < 24 ∧ ann p = qc p ∨ ¬p < 24 ∧ p ∈ vs ∧ ann p = qa p
    --> b : r < 24 ∧ ann r = qc r ∨ ¬r < 24 ∧ r ∈ vs ∧ ann r = qa r
    clear * - a b this; tauto
  have m {a b i j} (ha : a ∈ vs) (hb : b ∈ vs) (hi : i < 24) (hj : j < 24) : dot uN (qc j (qc i VV)) (qa b (qa a VV)) = ut a b i j := by
    rw [adj (lo F j (rm hj)), adj (lo F i (rm hi)), qaa, qV, amp ha hb hi hj]; /-> ⊢ ((dot uN) VV) (-(-ut a b i j • Om)) = ut a b i j -/ simp [VO F]
  rcases C hp pr with ⟨a, b, e⟩ | ⟨a, b, a', e⟩ | ⟨a, b, a', b', e⟩ <;> rcases C hq qs with ⟨c, d, f⟩ | ⟨c, d, c', f⟩ | ⟨c, d, c', d', f⟩ <;> simp only [uG0, a, b, c, d, if_true, if_false]
  --> a : p < 24;  b : r < 24;  e : ann p = qc p ∧ ann r = qc r;  c : q < 24;  d : s < 24
  --> f : ann q = qc q ∧ ann s = qc s
  --> ⊢ … = dl p q * ug1 r s - dl p s * ug1 r q - dl r s * ugo q p + dl r q * ugo s p + uDo q s p r
  · simp only [e, f, adj hp, adj hr]
    --> ⊢ ((dot uN) VV) ((qa p) ((qa r) ((qc s) ((qc q) VV)))) = …
    simp only [qac, map_sub, map_smul, adj' hq, adj' hs, qV, ug1, b, c, d, if_true, smul_eq_mul, qaa q s, qaa p r, map_neg, LinearMap.neg_apply, nr F, go F c a, go F c b, go F d a, go F d b, Do F c d a b]; /-> ⊢ dl r s * (dl p q * unr - ugo q p) - (dl r q * (dl p s * unr - ugo s p) - (dl p s * ugo q r - (dl p q * ugo s r - - -uDo q s p r))) = dl p q * (dl r s * unr - ugo s r) - dl p s * (dl r q * unr - ugo q r) - dl r s * ugo q p + dl r q * ugo s p + uDo q s p r -/ ring
  --> a : p < 24;  b : r < 24;  e : ann p = qc p ∧ ann r = qc r;  c : ¬q < 24;  d : s < 24;  c' : q ∈ vs
  --> f : ann q = qa q ∧ ann s = qc s  ⊢ ((dot uN) ((ann r) ((ann p) VV))) ((ann s) ((ann q) VV)) = 0
  · exact z (by omega)
  --> a : p < 24;  b : r < 24;  e : ann p = qc p ∧ ann r = qc r;  c : ¬q < 24;  d : ¬s < 24;  c' : q ∈ vs
  --> d' : s ∈ vs;  f : ann q = qa q ∧ ann s = qa s
  --> ⊢ ((dot uN) ((ann r) ((ann p) VV))) ((ann s) ((ann q) VV)) = ut q s p r
  · simp only [e, f, m c' d' a b]
  --> a : ¬p < 24;  b : r < 24;  a' : p ∈ vs;  e : ann p = qa p ∧ ann r = qc r;  c : q < 24;  d : s < 24
  --> f : ann q = qc q ∧ ann s = qc s  ⊢ ((dot uN) ((ann r) ((ann p) VV))) ((ann s) ((ann q) VV)) = 0
  · exact z (by omega)
  --> a : ¬p < 24;  b : r < 24;  a' : p ∈ vs;  e : ann p = qa p ∧ ann r = qc r;  c : ¬q < 24;  d : s < 24
  --> c' : q ∈ vs;  f : ann q = qa q ∧ ann s = qc s
  --> ⊢ ((dot uN) ((ann r) ((ann p) VV))) ((ann s) ((ann q) VV)) = dl r s * ugv p q - uDm p s q r
  · simp only [e, f, adj hr]; /-> ⊢ ((dot uN) ((qa p) VV)) ((qa r) ((qc s) ((qa q) VV))) = dl r s * ugv p q - uDm p s q r -/ simp only [qac, map_sub, map_smul, adj' hs, qV, gv F a' c', Dm F a' c' d b, smul_eq_mul]
  --> a : ¬p < 24;  b : r < 24;  a' : p ∈ vs;  e : ann p = qa p ∧ ann r = qc r;  c : ¬q < 24;  d : ¬s < 24
  --> c' : q ∈ vs;  d' : s ∈ vs;  f : ann q = qa q ∧ ann s = qa s
  --> ⊢ ((dot uN) ((ann r) ((ann p) VV))) ((ann s) ((ann q) VV)) = 0
  · exact z (by omega)
  --> a : ¬p < 24;  b : ¬r < 24;  a' : p ∈ vs;  b' : r ∈ vs;  e : ann p = qa p ∧ ann r = qa r;  c : q < 24
  --> d : s < 24;  f : ann q = qc q ∧ ann s = qc s
  --> ⊢ ((dot uN) ((ann r) ((ann p) VV))) ((ann s) ((ann q) VV)) = ut p r q s
  · rw [dot_comm]; /-> ⊢ ((dot uN) ((ann s) ((ann q) VV))) ((ann r) ((ann p) VV)) = ut p r q s -/ simp only [e, f, m a' b' c d]
  --> a : ¬p < 24;  b : ¬r < 24;  a' : p ∈ vs;  b' : r ∈ vs;  e : ann p = qa p ∧ ann r = qa r;  c : ¬q < 24
  --> d : s < 24;  c' : q ∈ vs;  f : ann q = qa q ∧ ann s = qc s
  --> ⊢ ((dot uN) ((ann r) ((ann p) VV))) ((ann s) ((ann q) VV)) = 0
  · exact z (by omega)
  --> a : ¬p < 24;  b : ¬r < 24;  a' : p ∈ vs;  b' : r ∈ vs;  e : ann p = qa p ∧ ann r = qa r;  c : ¬q < 24
  --> d : ¬s < 24;  c' : q ∈ vs;  d' : s ∈ vs;  f : ann q = qa q ∧ ann s = qa s
  --> ⊢ ((dot uN) ((ann r) ((ann p) VV))) ((ann s) ((ann q) VV)) = uDv p r q s
  · simp only [e, f, qV, Dv F a' b' c' d']
omit F in
def Vn (y : Space) : ℝ := -(nuclei.map fun n => n.1 / ‖y - n.2‖).sum
theorem upper (G : Gs.Facts) : quantity ≤ eUp := by
  have i4 (a) : uir a < 4 := Nat.mod_lt _ four_pos
  have on : ON uM (orb uir uU) := orb_on G i4 (W := uW) (V := uV) (C := uC) (mo := umo) (ok := uok) (fun _ _ _ => by rw [uW]) (fun _ _ _ => by rw [uV]) (fun _ _ => rfl) F.2.1 F.2.2.1
  have er {a b} (ha : a < uM) (hb : b < uM) := eri G i4 Kc Kc_K F.1.1 (U := uU) (E0 := uE0) (E1 := uE1) (H1 := uH1) (H2 := uH2) (J1 := uJ1) (J2 := uJ2) (ER := uER) (fun _ _ => rfl) (fun _ _ => rfl) (fun _ _ _ => rfl) (fun _ _ => rfl)
    (fun _ _ _ => rfl) (fun _ _ _ => rfl) (fun _ _ _ _ => rfl) ha hb
  --> er : ∀ {a b : ℕ}, a < uM → b < uM → ∀ (c d : ℕ), uER a b c d = (Kc.B ((ml (orb uir uU a)) (orb uir uU b))) ((ml (orb uir uU c)) (orb uir uU d))
  have hh (a b) : form₁ Vn (orb uir uU a).f (orb uir uU b).f = uh a b := by
    let C (a : ℕ) : Space := !₂[nuX a 0, nuX a 1, nuX a 2]
    obtain ⟨L, hL⟩ : ∃ L : Space → TS →ₗ[ℝ] ℝ, ∀ C f, L C f = ∫ x, 1 / ‖x - C‖ * f.f x := ⟨fun C => mkL (fun f : TS => ∫ x, 1 / ‖x - C‖ * f.f x) fun c d u w => by
      --> C : Space;  c d : ℝ;  u w : TS
      --> ⊢ ∫ (x : Space), 1 / ‖x - C‖ * (c • u + d • w).f x = (c • ∫ (x : Space), 1 / ‖x - C‖ * u.f x) + d • ∫ (x : Space), 1 / ‖x - C‖ * w.f x
      simp only [f_add, f_smul, smul_eq_mul, ← integral_const_mul]; rw [← integral_add (by fun_prop) (by fun_prop)]; congr 1; ext; ring, fun _ _ => rfl⟩
    obtain ⟨B, hB⟩ : ∃ B : BF TS, ∀ u w, B u w = Tk u w - ∑ a ∈ range 6, nuZ a * L (C a) (ml u w) := ⟨Tk - ∑ a ∈ range 6, nuZ a • ml.compr₂ (L (C a)), by simp⟩
    have e (u w : TS) : form₁ Vn u.f w.f = B u w := by
      rw [show Vn = fun y => -∑ a ∈ range 6, nuZ a * (1 / ‖y - C a‖) by ext y; /-> y : Space  ⊢ Vn y = -∑ a ∈ range 6, nuZ a * (1 / ‖y - C a‖) -/ simp only [Vn, show nuclei = nucleiOf 6 nuZ nuX from rfl, sum_nucleiOf, mul_one_div, C]]
      --> ⊢ form₁ (fun y => -∑ a ∈ range 6, nuZ a * (1 / ‖y - C a‖)) u.f w.f = (B u) w
      rw [hB, Tk_eq, form₁_eq (by fun_prop) u.tr w.tr, form₁_eq (by fun_prop) u.tr w.tr]
      --> ⊢ ∑ k, (∫ (x : Space), pd (unit k) u.f x * pd (unit k) w.f x) / 2 + ∫ (x : Space), (-∑ a ∈ range 6, nuZ a * (1 / ‖x - C a‖)) * (u.f x * w.f x) = (∑ k, (∫ (x : Space), pd (unit k) u.f x * pd (unit k) w.f x) / 2 + ∫ (x : Space), 0 * (u.f x * w.f x)) - ∑ a ∈ range 6, nuZ a * (L (C a)) ((ml u) w)
      simp only [neg_mul, sum_mul, integral_neg, mul_assoc, zero_mul, integral_zero, hL, f_ml]; rw [integral_finsetSum _ fun _ _ => by fun_prop]; simp only [integral_const_mul]; /-> ⊢ … + -∑ x ∈ range 6, nuZ x * ∫ (a : Space), 1 / ‖a - C x‖ * (u.f a * w.f a) = … + 0 - ∑ x ∈ range 6, nuZ x * ∫ (x_1 : Space), 1 / ‖x_1 - C x‖ * (u.f x_1 * w.f x_1) -/ ring
    rw [e, orb, orb, bsum, uh]; sc i hi; congr 1; sc j hj; congr 1
    --> i : ℕ;  hi : i < san (uir a);  j : ℕ;  hj : j < san (uir b)
    --> ⊢ (B (sal (sao (uir a) + i))) (sal (sao (uir b) + j)) = uh1 (sao (uir a) + i) (sao (uir b) + j)
    rw [sal, sal, R4.P_eq, R4.P_eq, bsum, uh1]; sc g hg; congr 1; sc e he; congr 1
    --> g : ℕ;  hg : g < 4;  e : ℕ;  he : e < 4
    --> ⊢ (B ((R4.ρ g) (gm (sar (sao (uir a) + i))))) ((R4.ρ e) (gm (sar (sao (uir b) + j)))) = uh0 (sar (sao (uir a) + i)) g (sar (sao (uir b) + j)) e
    generalize sar (sao (uir a) + i) = r; generalize sar (sao (uir b) + j) = s
    --> r s : ℕ  ⊢ (B ((R4.ρ g) (gm r))) ((R4.ρ e) (gm s)) = uh0 r g s e
    rw [hB, uh0, show R4.ρ e (gm s) = R4.ρ g (gam s (xr g e)) by rw [R4.mul g hg _ (g4.lt g hg e he), g4.inv g hg e he], Tk_inv g hg, ← rho_ml]; congr 1
    --> ⊢ (Tk (gm r)) (gam s (xr g e)) = cl1 r 0 * cl1 s 0 * kki (cl1 r 1 + cl1 s 1) (n3 (cl1 r 2 - chi 1 (xr g e) * cl1 s 2) (cl1 r 3 - chi 2 (xr g e) * cl1 s 3) (cl1 r 4 - cl1 s 4))
    · exact (Tk_K (cl_one _) (cl_one _) _).symm
    --> ⊢ ∑ a ∈ range 6, nuZ a * (L (C a)) ((R4.ρ g) ((ml (gm r)) (gam s (xr g e)))) = ∑ a ∈ range 6, nuZ a * (cl2 r s (xr g e) 0 * kco (cl2 r s (xr g e) 1) (n3 (cl2 r s (xr g e) 2 - chi 1 g * nuX a 0) (cl2 r s (xr g e) 3 - chi 2 g * nuX a 1) (cl2 r s (xr g e) 4 - nuX a 2)))
    sc k hk; congr 1; rw [hL, ← int_rf g]; simp only [f_rho, rf_norm, show ∀ x, rf g (rf g x) = x from (rf g).left_inv]
    --> k : ℕ;  hk : k < 6
    --> ⊢ ∫ (x : Space), 1 / ‖x - (rf g) (C k)‖ * ((ml (gm r)) (gam s (xr g e))).f x = cl2 r s (xr g e) 0 * kco (cl2 r s (xr g e) 1) (n3 (cl2 r s (xr g e) 2 - chi 1 g * nuX k 0) (cl2 r s (xr g e) 3 - chi 2 g * nuX k 1) (cl2 r s (xr g e) 4 - nuX k 2))
    rw [(cl_two ..).coul]; congr 2; /-> ⊢ ‖cen (cl2 r s (xr g e)) - (rf g) (C k)‖ ^ 2 = n3 … … (cl2 r s (xr g e) 4 - nuX k 2) -/ exact (dd_eq _ (fun i => nuX k (i - 2)) g).symm
  have so : CI.SpinOrbitals uN (· % 2) fun p => (orb uir uU (p / 2)).f :=
    CI.SpinOrbitals.interleave (M := uM) (φ := fun _ a => (orb uir uU a).f) fun _ _ => ⟨fun _ _ => TS.tr _, fun a ha b hb => (So_eq ..).symm.trans (on a ha b hb)⟩
  have om : Om ∈ CI.sector uN (· % 2) 12 12 := basis_mem ⟨fun p h => rm (lo F p h), by decide, by decide, by decide⟩
  have sec : VV ∈ CI.sector uN (· % 2) 12 12 := by
    refine add_mem om (sum_mem fun a ha => sum_mem fun b hb => sum_mem fun i hi => sum_mem fun j hj => ?_)
    --> a : ℕ;  ha : a ∈ vs;  b : ℕ;  hb : b ∈ vs;  i : ℕ;  hi : i ∈ range 24;  j : ℕ;  hj : j ∈ range 24
    --> ⊢ uu i j a b • (qc a) ((qc i) ((qc b) ((qc j) Om))) ∈ CI.sector uN (fun x => x % 2) 12 12
    unfold uu; split_ifs with c; swap; /-> c : ¬(a % 2 = i % 2 ∧ b % 2 = j % 2)  ⊢ 0 • (qc a) ((qc i) ((qc b) ((qc j) Om))) ∈ CI.sector uN (fun x => x % 2) 12 12 -/ simp
    --> c : a % 2 = i % 2 ∧ b % 2 = j % 2
    --> ⊢ dU2 (i / 2) (j / 2) (a / 2) (b / 2) • … ∈ CI.sector uN (fun x => x % 2) 12 12
    simp only [qc, if_pos (mr hi), if_pos (mr hj), if_neg (mvs.1 ha).1.not_gt, if_neg (mvs.1 hb).1.not_gt]
    --> ⊢ dU2 (i / 2) (j / 2) (a / 2) (b / 2) • (cre a) ((ann i) ((cre b) ((ann j) Om))) ∈ CI.sector uN (fun x => x % 2) 12 12
    exact Submodule.smul_mem _ _ (excite_mem (excite_mem om (lv b hb) c.2) (lv a ha) c.1)
  have N := (overlap_wave (N := 24) so rfl sec sec).trans (nr F)
  --> N : ∫ (x : Config 24), wave 24 12 uN (fun x => x % 2) (fun p => (orb uir uU (p / 2)).f) VV x * wave 24 12 uN (fun x => x % 2) (fun p => (orb uir uU (p / 2)).f) VV x = unr
  simp only [← sq] at N
  --> N : ∫ (x : Config 24), wave 24 12 uN (fun x => x % 2) (fun p => (orb uir uU (p / 2)).f) VV x ^ 2 = unr
  have pos : 0 < unr := F.2.2.2.2.1
  refine (regular_molecule 24 12 nuclei).groundEnergy_le ((smoothable_pauli 12).admits (trial_wave (up := 12) (v := VV) so) pauli_wave) (N ▸ pos) (le_of_eq ?_)
  --> ⊢ (molecule 24 12 nuclei).energy (wave 24 12 uN (fun x => x % 2) (fun p => (orb uir uU (p / 2)).f) VV) = eUp * ∫ (x : Config 24), wave 24 12 uN (fun x => x % 2) (fun p => (orb uir uU (p / 2)).f) VV x ^ 2
  rw [N, eUp, div_mul_cancel₀ _ pos.ne', ← form_self, element_wave (elements_molecule 24 12 nuclei) so rfl sec sec, element, uE, nr F]
  congr 1; congr 1
  --> ⊢ nuclearRepulsion nuclei * unr = eNuc * unr
  · congr 1; /-> ⊢ nuclearRepulsion nuclei = eNuc -/ exact nuclearRepulsion_nucleiOf (n := 6) (Z := nuZ) (X := nuX)
  --> ⊢ ∑ p ∈ range uN, ∑ q ∈ range uN, (if p % 2 = q % 2 then form₁ (fun y => -(List.map (fun n => n.1 / ‖y - n.2‖) nuclei).sum) (orb uir uU (p / 2)).f (orb uir uU (q / 2)).f else 0) * ((dot uN) ((ann p) VV)) ((ann q) VV) = ∑ p ∈ range uN, ∑ q ∈ range uN, (if p % 2 = q % 2 then uh (p / 2) (q / 2) else 0) * ug1 p q
  · sc p hp; sc q hq; rw [r1 F hp hq, ← hh]; /-> p : ℕ;  hp : p < uN;  q : ℕ;  hq : q < uN  ⊢ … * ug1 p q = (if p % 2 = q % 2 then form₁ Vn (orb uir uU (p / 2)).f (orb uir uU (q / 2)).f else 0) * ug1 p q -/ rfl
  have k (a b c d : TS) : ∫ y, ∫ z, (a.f * b.f) y * (c.f * d.f) z / ‖y - z‖ = Kc.B (ml a b) (ml c d) := by rw [Kc.eq']; /-> ⊢ … = ∫ (x : Space) (y : Space), ((ml a) b).f x * ((ml c) d).f y * Kc.k ‖x - y‖ -/ simp only [Kc, f_ml, Pi.mul_apply, mul_one_div]
  simp only [k]; rw [scong fun _ _ => sum_comm, half, mul_div_cancel_left₀ _ two_ne_zero]
  · sc p hp; sc r hr; sc q hq; sc s hs
    --> p : ℕ;  hp : p < uN;  r : ℕ;  hr : r < p;  q : ℕ;  hq : q < uN;  s : ℕ;  hs : s < uN
    --> ⊢ (if p % 2 = q % 2 ∧ r % 2 = s % 2 then (Kc.B ((ml (orb uir uU (p / 2))) (orb uir uU (q / 2)))) ((ml (orb uir uU (r / 2))) (orb uir uU (s / 2))) else 0) * ((dot uN) ((ann r) ((ann p) VV))) ((ann s) ((ann q) VV)) = if (p % 2 = q % 2 ∧ r % 2 = s % 2) ∧ ux p q = ux r s then ueri (p / 2) (q / 2) (r / 2) (s / 2) * uG1 p r q s else 0
    have : dot uN (ann r (ann p VV)) (ann s (ann q VV)) = uG1 p r q s := by
      unfold uG1; split_ifs with c
      --> c : q < s  ⊢ ((dot uN) ((ann r) ((ann p) VV))) ((ann s) ((ann q) VV)) = -uG0 p r s q
      · rw [ann_ann s, map_neg, r2 F hp hs hr.le c.le]
      --> c : ¬q < s  ⊢ ((dot uN) ((ann r) ((ann p) VV))) ((ann s) ((ann q) VV)) = uG0 p r q s
      · exact r2 F hp hq hr.le (by omega)
    rw [this, ← er (by unfold uN at hp; omega) (by unfold uN at hq; omega), ueri, if_neg (show ¬p / 2 < r / 2 by omega)]
    --> ⊢ (if p % 2 = q % 2 ∧ r % 2 = s % 2 then uER (p / 2) (q / 2) (r / 2) (s / 2) else 0) * uG1 p r q s = if … then uER (p / 2) (q / 2) (r / 2) (s / 2) * uG1 p r q s else 0
    by_cases c : ux p q = ux r s
    --> c : ux p q = ux r s
    · simp only [c, and_true, ite_mul, zero_mul]
    --> c : ¬ux p q = ux r s
    · rw [show uER (p / 2) (q / 2) (r / 2) (s / 2) = 0 from if_neg c]; /-> ⊢ (if p % 2 = q % 2 ∧ r % 2 = s % 2 then 0 else 0) * uG1 p r q s = if … then 0 * uG1 p r q s else 0 -/ simp
  · intro p r; rw [sum_comm]; sc q hq; sc s hs; rw [ann_ann r, ann_ann q, Kc.comm]; /-> p r q : ℕ;  hq : q < uN;  s : ℕ;  hs : s < uN  ⊢ (long) -/ simp only [and_comm, map_neg, LinearMap.neg_apply, neg_neg]
  --> ⊢ ∀ (i : ℕ), ∑ x ∈ range uN, ∑ x_1 ∈ range uN, (if i % 2 = x % 2 ∧ i % 2 = x_1 % 2 then (Kc.B ((ml (orb uir uU (i / 2))) (orb uir uU (x / 2)))) ((ml (orb uir uU (i / 2))) (orb uir uU (x_1 / 2))) else 0) * ((dot uN) ((ann i) ((ann i) VV))) ((ann x_1) ((ann x) VV)) = 0
  · intro p; /-> p : ℕ  ⊢ ∑ x ∈ range uN, ∑ x_1 ∈ range uN, (if p % 2 = x % 2 ∧ p % 2 = x_1 % 2 then (Kc.B ((ml (orb uir uU (p / 2))) (orb uir uU (x / 2)))) ((ml (orb uir uU (p / 2))) (orb uir uU (x_1 / 2))) else 0) * ((dot uN) ((ann p) ((ann p) VV))) ((ann x_1) ((ann x) VV)) = 0 -/ simp [self_eq_neg.1 (ann_ann p p VV)]
end X.U
end
end

-- Module Main
def Main.Facts : Prop :=
  (((-(349.1199 : ℝ)) ≤ Numerics.«eLow») ∧ (Numerics.«eUp» < (-(345.9043 : ℝ)))) ∧
  True
theorem Facts.Gs (h : _root_.Facts) : Gs.Facts :=
  ⟨h.1, h.2.1, h.2.2.1, h.2.2.2.1, h.2.2.2.2.1, h.2.2.2.2.2.1, trivial⟩
theorem Facts.Pot (h : _root_.Facts) : Pot.Facts := …  -- left out, as it's much like another proof
theorem Facts.Pr (h : _root_.Facts) : Pr.Facts := …  -- left out, as it's much like another proof
theorem Facts.Sd (h : _root_.Facts) : Sd.Facts := …  -- left out, as it's much like another proof
theorem Facts.Ob (h : _root_.Facts) : Ob.Facts :=
  ⟨h.2.2.2.2.2.2.2.2.2.2.2.2.2.2.2.2.2.2.2.2.2.2.2.2.2.2.2.2.1, h.2.2.2.2.2.2.2.2.2.2.2.2.2.2.2.2.2.2.2.2.2.2.2.2.2.2.2.2.2.1, trivial⟩
theorem Facts.Up (h : _root_.Facts) : Up.Facts := …  -- left out, as it's much like another proof
theorem Facts.Main (h : _root_.Facts) : Main.Facts :=
  ⟨h.2.2.2.2.2.2.2.2.2.2.2.2.2.2.2.2.2.2.2.2.2.2.2.2.2.2.2.2.2.2.2.2.2.2.2.1, trivial⟩
section
theorem main : Facts → Claim (-349.1199) ∧ ¬Claim (-345.9043) := fun h =>
  ⟨h.Main.1.1.trans (X.lower_of h.Gs h.Pot h.Pr h.Sd (X.one_body h.Gs h.Pot h.Pr h.Sd h.Ob)),
    not_le.2 ((X.U.upper h.Up h.Gs).trans_lt h.Main.1.2)⟩
end
```
